# Two isomers of CHN: bounds proved in Lean

## Problem

I want rigorous lower and upper bounds on the ground-state energy of CHN at a geometry A minus that at a geometry B, in hartree. A is hydrogen isocyanide (HNC). B is hydrogen cyanide (HCN). The Hamiltonian is the nonrelativistic Coulomb one, with fixed point nuclei, and each energy includes their repulsion. The Lean file below gives their positions in bohr. Each energy is the infimum over states of every spin.

## Result

The exact value is between -1.045 and 0.957.

## The claim in Lean 4

```lean
import Mathlib

open MeasureTheory

abbrev Space := EuclideanSpace ℝ (Fin 3)

/-- `N` quantum particles: their masses, their potential energy, and a condition on their wave function. -/
structure Particles (N : ℕ) where
  mass : Fin N → ℝ
  potential : (Fin N → Space) → ℝ
  Allowed : ((Fin N → Space) → ℝ) → Prop

def Particles.IsState {N : ℕ} (S : Particles N) (ψ : (Fin N → Space) → ℝ) : Prop :=
  ContDiff ℝ (⊤ : ℕ∞) ψ ∧ HasCompactSupport ψ ∧ S.Allowed ψ ∧ ∫ x, ψ x ^ 2 = 1

noncomputable def kinetic {N : ℕ} (mass : Fin N → ℝ) (ψ : (Fin N → Space) → ℝ)
    (x : Fin N → Space) : ℝ :=
  ∑ i, ∑ k, fderiv ℝ ψ x (Pi.single i (EuclideanSpace.single k 1)) ^ 2 / (2 * mass i)

noncomputable def Particles.energy {N : ℕ} (S : Particles N) (ψ : (Fin N → Space) → ℝ) : ℝ :=
  ∫ x, (kinetic S.mass ψ x + S.potential x * ψ x ^ 2)

noncomputable def Particles.groundEnergy {N : ℕ} (S : Particles N) : ℝ :=
  sInf (S.energy '' {ψ | S.IsState ψ})

/-- The Pauli principle for electrons, of which the first `up` have spin up and the rest spin down. -/
def Pauli {N : ℕ} (up : ℕ) (ψ : (Fin N → Space) → ℝ) : Prop :=
  ∀ i j : Fin N, i ≠ j → (i.val < up ↔ j.val < up) → ∀ x, ψ (x ∘ Equiv.swap i j) = -ψ x

/-- The Coulomb energy of electrons at `x`, among nuclei given as (charge, position). -/
noncomputable def coulomb {N : ℕ} (nuclei : List (ℝ × Space)) (x : Fin N → Space) : ℝ :=
  ∑ i, ((∑ j ∈ Finset.Iio i, 1 / ‖x i - x j‖) - (nuclei.map fun n => n.1 / ‖x i - n.2‖).sum)

/-- The Coulomb repulsion of the nuclei, with each pair counted once. -/
noncomputable def nuclearRepulsion : List (ℝ × Space) → ℝ
  | [] => 0
  | n :: rest => (rest.map fun m => n.1 * m.1 / ‖n.2 - m.2‖).sum + nuclearRepulsion rest

/-- `N` electrons, `up` of them with spin up, among fixed nuclei. -/
noncomputable def molecule (N up : ℕ) (nuclei : List (ℝ × Space)) : Particles N where
  mass _ := 1
  potential x := coulomb nuclei x + nuclearRepulsion nuclei
  Allowed := Pauli up

/-- The same particles, with a further condition on their wave function. -/
def Particles.restrict {N : ℕ} (S : Particles N) (P : ((Fin N → Space) → ℝ) → Prop) : Particles N :=
  { S with Allowed := fun ψ => S.Allowed ψ ∧ P ψ }

/-- The same particles, with `V` added to their potential energy. -/
def Particles.perturb {N : ℕ} (S : Particles N) (V : (Fin N → Space) → ℝ) : Particles N :=
  { S with potential := fun x => S.potential x + V x }

/-- The energy levels, by the min-max principle. They are counted from 0, with multiplicity. -/
noncomputable def Particles.level {N : ℕ} (S : Particles N) (k : ℕ) : ℝ :=
  sInf {E | ∃ ψ : Fin (k + 1) → (Fin N → Space) → ℝ, ∀ c : Fin (k + 1) → ℝ, ∑ a, c a ^ 2 = 1 →
    S.IsState (∑ a, c a • ψ a) ∧ S.energy (∑ a, c a • ψ a) ≤ E}

noncomputable def mean {N : ℕ} (f ψ : (Fin N → Space) → ℝ) : ℝ :=
  ∫ x, f x * ψ x ^ 2

/-- The value of `A` in the ground state, or its least value if there are several: the lower limit of
`A ψ` as the energy of `ψ` tends to the lowest. -/
noncomputable def Particles.groundValue {N : ℕ} (S : Particles N) (A : ((Fin N → Space) → ℝ) → ℝ) : ℝ :=
  sSup {a | ∃ ε > 0, ∀ ψ, S.IsState ψ → S.energy ψ ≤ S.groundEnergy + ε → a ≤ A ψ}

noncomputable def geometryA : List (ℝ × Space) :=
  [(7, !₂[0, 0, -0.812]), (6, !₂[0, 0, 1.397]), (1, !₂[0, 0, -2.692])]

noncomputable def geometryB : List (ℝ × Space) :=
  [(6, !₂[0, 0, -0.946]), (7, !₂[0, 0, 1.233]), (1, !₂[0, 0, -2.959])]

noncomputable def quantity : ℝ :=
  (molecule 14 7 geometryA).groundEnergy
    - (molecule 14 7 geometryB).groundEnergy

def Claim (bound : ℝ) : Prop :=
  bound ≤ quantity
```

## Numerical facts

These assertions were checked in ball arithmetic. The proof assumes them, as the proposition `Facts` about exact real numbers, with their definitions in the namespace `Numerics`. A body of `...` stands for an array in the certificate.

```python
# Left out here: 87 repetitive lines, which define qm_gauss_derivative, qm_gauss_coefficient, qm_boys_down, qm_hermite_coulomb, qm_expansion, qm_product, qm_overlap, qm_slopes, qm_triple, qm_cell, qm_below_gaussian, qm_below_shell and more.

@table(40)
def df(k: Nat) -> Real:
    return 1 if k == 0 else 0 if k == 1 else (k - 1) * df(k - 2)
def mt(t: Nat) -> Nat:
    return (t + 1) // 2
@table(9, 5)
def hco(t: Nat, k: Nat) -> Real:
    return choose(mt(t), k) * (-1) ** (k // 2) if t == 0 or (k + t) % 2 == 1 else 0
@table(5)
def nrm(m: Nat) -> Real:
    return 1 if m == 0 else 2 ** (m - 1) * factorial(m)
assert all(sum(hco(t, k) * sum(hco(u, l) * sum(choose(n, e) * (df(mt(t) - k + (mt(u) - l) + 2 * e) * df(k + l + 2 * (n - e))) for e in range(n + 1)) for l in range(mt(u) + 1)) for k in range(mt(t) + 1)) == (nrm(mt(t)) * prod(2 * (real(mt(t)) + 1 + i) for i in range(n)) if t == u else 0) for t in range(9) for u in range(9) for n in range(3))
@table(7, 7, 7)
def wick(a: Nat, b: Nat, j: Nat) -> Real:
    return choose(a, j) * choose(b, j) * factorial(j) * df(a - j) * df(b - j)
def angn(t: Nat, u: Nat, v: Nat, w: Nat) -> Nat: ...
def angb(t: Nat, u: Nat, v: Nat, w: Nat, e: Nat) -> Nat: ...
def angc(t: Nat, u: Nat, v: Nat, w: Nat, e: Nat) -> Real: ...
def wick2(a: Nat, b: Nat, c: Nat, d: Nat, e: Nat) -> Real:
    return sum(wick(a, b, i) * wick(c, d, j) if i + j == e else 0 for i in range(7) for j in range(7))
assert all(all(sum(hco(t, k) * sum(hco(u, l) * sum(hco(v, n) * sum(hco(w, o) * wick2(mt(t) - k + (mt(u) - l), mt(v) - n + (mt(w) - o), k + l, n + o, b) for o in range(mt(w) + 1)) for n in range(mt(v) + 1)) for l in range(mt(u) + 1)) for k in range(mt(t) + 1)) == sum(angc(t, u, v, w, e) if angb(t, u, v, w, e) == b else 0 for e in range(angn(t, u, v, w))) for b in range(13))
    and all(angb(t, u, v, w, e) < 13 and mt(t) + mt(u) == 2 * ((mt(t) + mt(u) - angb(t, u, v, w, e)) // 2) + angb(t, u, v, w, e) and mt(v) + mt(w) == 2 * ((mt(v) + mt(w) - angb(t, u, v, w, e)) // 2) + angb(t, u, v, w, e) for e in range(angn(t, u, v, w)))
    for t in range(7) for u in range(7) for v in range(7) for w in range(7))
def gfac(a: Real, z: Real, b: Real, w: Real) -> Real:
    return exp(-(a * b / (a + b)) * (z - w) ** 2)
def gctr(a: Real, z: Real, b: Real, w: Real) -> Real:
    return (a * z + b * w) / (a + b)
def gbase(m: Nat, p: Real) -> Real:
    return nrm(m) * (1 / (2 * p)) ** m * sqrt(pi / p) ** 3
def gmst(m: Nat, a: Real, b: Real, z: Real, c: Real, d: Real, w: Real, p: Real, P: Real) -> Real:
    v = 1 / (2 * p)
    D = 2 * real(m) + 3
    return gbase(m, p) * ((a + b * (D * v + (P - z) ** 2)) * (c + d * (D * v + (P - w) ** 2)) + b * d * (2 * D * v ** 2 + 4 * v * (P - z) * (P - w)))
def gtwo(i: Nat, j: Nat, b: Nat, p: Real, q: Real, pq: Real, ps: Real, x: Real, k: Real) -> Real:
    D = pq + k * ps
    return ((1 if i == 0 else (q + k) ** i) * (1 if j == 0 else (p + k) ** j) * k ** b) * exp(x * k / D) / (D ** (i + j + b + 1) * sqrt(D))

# System s: 0 and 1 are the lower bounds of A and B, 2 and 3 their upper bounds.
def nuZ(s: Nat, c: Nat) -> Real:
    return (real(7) if c == 0 else 6 if c == 1 else 1) if s % 2 == 0 else (real(6) if c == 0 else 7 if c == 1 else 1)
@table(4, 3)
def nuz(s: Nat, c: Nat) -> Real:
    return (-0.812 if c == 0 else 1.397 if c == 1 else -2.692) if s % 2 == 0 else (-0.946 if c == 0 else 1.233 if c == 1 else -2.959)
def nurep(s: Nat) -> Real:
    return sum(nuZ(s, c) * nuZ(s, d) / abs(nuz(s, c) - nuz(s, d)) for c in range(3) for d in range(c))
def ND() -> Nat: ...
def nd(s: Nat, m: Nat) -> Nat: ...
def npr(s: Nat, m: Nat) -> Nat: ...
def nor(s: Nat, m: Nat) -> Nat: ...
def nn(s: Nat) -> Nat: ...
def ot(s: Nat, p: Nat) -> Nat: ...
def oa(s: Nat, p: Nat) -> Nat: ...
def opi(s: Nat, t: Nat, a: Nat) -> Nat: ...
def ea(s: Nat, m: Nat, i: Nat) -> Real: ...
def ez(s: Nat, m: Nat, i: Nat) -> Real: ...
def oc(s: Nat, m: Nat, a: Nat, i: Nat) -> Real: ...
def vn(s: Nat, c: Nat) -> Nat: ...
def vc(s: Nat, c: Nat, j: Nat) -> Real: ...
def va(s: Nat, c: Nat, j: Nat) -> Real: ...
def vth(s: Nat, c: Nat) -> Real: ...
@table(4, 5, ND())
def eA(s: Nat, m: Nat, i: Nat) -> Real:
    return ea(s, m, i) if 0 < ea(s, m, i) else 1
def vcnt(s: Nat, k: Nat, c: Nat) -> Nat:
    return vn(s, c) if k == 3 or k == c else 0
@table(4, 4, 3, 40)
def vw(s: Nat, k: Nat, c: Nat, j: Nat) -> Real:
    return (vth(s, c) if k == 3 else 1) * vc(s, c, j)
def vsm(s: Nat, k: Nat, m: Nat, a: Real, b: Real, z: Real, p: Real, P: Real) -> Real:
    return sum(vw(s, k, c, j) * gfac(p, P, abs(va(s, c, j)), nuz(s, c)) * gmst(m, a, b, z, 1, 0, 0, p + abs(va(s, c, j)), gctr(p, P, abs(va(s, c, j)), nuz(s, c))) for c in range(3) for j in range(vcnt(s, k, c)))
def vs1(s: Nat, k: Nat, m: Nat, p: Real, P: Real) -> Real:
    return sum(vw(s, k, c, j) * gfac(p, P, abs(va(s, c, j)), nuz(s, c)) * gbase(m, p + abs(va(s, c, j))) for c in range(3) for j in range(vcnt(s, k, c)))
@table(4, 4, 3, 40, 3, 40)
def sqa(s: Nat, k: Nat, c: Nat, j: Nat, d: Nat, l: Nat) -> Real:
    return abs(va(s, c, j)) + abs(va(s, d, l))
@table(4, 4, 3, 40, 3, 40)
def sqz(s: Nat, k: Nat, c: Nat, j: Nat, d: Nat, l: Nat) -> Real:
    return 0 if sqa(s, k, c, j, d, l) == 0 else gctr(abs(va(s, c, j)), nuz(s, c), abs(va(s, d, l)), nuz(s, d))
@table(4, 4, 3, 40, 3, 40)
def sqc(s: Nat, k: Nat, c: Nat, j: Nat, d: Nat, l: Nat) -> Real:
    return (real(1) if c * 40 + j == d * 40 + l else 2) * vw(s, k, c, j) * vw(s, k, d, l) * (1 if sqa(s, k, c, j, d, l) == 0 else gfac(abs(va(s, c, j)), nuz(s, c), abs(va(s, d, l)), nuz(s, d)))
def gcore(m: Nat, p: Real, x: Real, a: Real, d: Real) -> Real:
    D = p + a
    return exp(x * a * (d * d) / D) / sqrt(D) ** (2 * m + 3)
def vs2(s: Nat, k: Nat, m: Nat, p: Real, P: Real) -> Real:
    x = -p
    return nrm(m) / real(2) ** m * sqrt(pi) ** 3 * sum(sqc(s, k, c, j, d, l) * gcore(m, p, x, sqa(s, k, c, j, d, l), P - sqz(s, k, c, j, d, l)) if d * 40 + l <= c * 40 + j else 0 for c in range(3) for j in range(vcnt(s, k, c)) for d in range(3) for l in range(vcnt(s, k, d)))
@table(4, 5, ND(), ND())
def mS(s: Nat, m: Nat, i: Nat, j: Nat) -> Real:
    return gfac(eA(s, m, i), ez(s, m, i), eA(s, m, j), ez(s, m, j)) * gbase(m, eA(s, m, i) + eA(s, m, j))
def fH(s: Nat, k: Nat, m: Nat, a: Real, z: Real, b: Real, w: Real) -> Real:
    return gfac(a, z, b, w) * (gmst(m, a * (2 * real(m) + 3), -2 * a ** 2, z, 1, 0, 0, a + b, gctr(a, z, b, w)) + vs1(s, k, m, a + b, gctr(a, z, b, w)))
def fH2(s: Nat, k: Nat, m: Nat, a: Real, z: Real, b: Real, w: Real) -> Real:
    return gfac(a, z, b, w) * (gmst(m, a * (2 * real(m) + 3), -2 * a ** 2, z, b * (2 * real(m) + 3), -2 * b ** 2, w, a + b, gctr(a, z, b, w)) + vsm(s, k, m, a * (2 * real(m) + 3), -2 * a ** 2, z, a + b, gctr(a, z, b, w)) + vsm(s, k, m, b * (2 * real(m) + 3), -2 * b ** 2, w, a + b, gctr(a, z, b, w)) + vs2(s, k, m, a + b, gctr(a, z, b, w)))
@table(4, 4, 5, ND(), ND())
def mH(s: Nat, k: Nat, m: Nat, i: Nat, j: Nat) -> Real:
    return fH(s, k, m, eA(s, m, i), ez(s, m, i), eA(s, m, j), ez(s, m, j)) if i < nd(s, m) and j < nd(s, m) else 0
@table(4, 5, 80, 80)
def gsSC(s: Nat, m: Nat, a: Nat, p: Nat) -> Real:
    return sum(mS(s, m, p, q) * oc(s, m, a, q) for q in range(npr(s, m)))
@table(4, 5, 80, 80)
def gsW(s: Nat, m: Nat, i: Nat, j: Nat) -> Real:
    return sum(oc(s, m, j, p) * gsSC(s, m, i, p) for p in range(npr(s, m))) - sum(gsW(s, m, k, j) * gsW(s, m, k, i) / gsW(s, m, k, k) for k in range(i))
@table(4, 5, 80, 80)
def gsU(s: Nat, m: Nat, i: Nat, p: Nat) -> Real:
    return (oc(s, m, i, p) - sum(gsW(s, m, k, i) / sqrt(gsW(s, m, k, k)) * gsU(s, m, k, p) for k in range(i))) / sqrt(gsW(s, m, i, i))
assert all(npr(s, m) <= 80 and npr(s, m) <= nd(s, m) and nor(s, m) <= 80 and all(0 < gsW(s, m, i, i) for i in range(nor(s, m))) for s in range(4) for m in range(5))
assert all(ot(s, p) < 7 and oa(s, p) < nor(s, mt(ot(s, p))) and opi(s, ot(s, p), oa(s, p)) == p for s in range(4) for p in range(nn(s)))
assert all(opi(s, t, a) < nn(s) and ot(s, opi(s, t, a)) == t and oa(s, opi(s, t, a)) == a for s in range(4) for t in range(9) for a in range(nor(s, mt(t))))
@table(9001)
def pmesh(i: Nat) -> Real:
    return 0 if i == 0 or i == 9000 else exp(i / 200 - 24)

def NR() -> Nat: ...
def rsd(s: Nat, c: Nat, l: Nat, i: Nat) -> Real: ...
@table(2, 3, 6, NR() + 1)
def rse(s: Nat, c: Nat, l: Nat, i: Nat) -> Real:
    return rsd(s, c, l, i) + (0 if i == 0 else rse(s, c, l, i - 1))
@table(2, 3, 6, NR() + 1)
def rsg(s: Nat, c: Nat, l: Nat, i: Nat) -> Real:
    return rse(s, c, l, i) / 1048576 + (0 if i == 0 else rsg(s, c, l, i - 1))
def rnod(s: Nat, c: Nat, l: Nat, i: Nat) -> Nat: ...
def nneg(s: Nat, c: Nat, m: Nat) -> Nat: ...
def ung(s: Nat, c: Nat, m: Nat, j: Nat, i: Nat) -> Real: ...
def wng(s: Nat, c: Nat, m: Nat, j: Nat, a: Nat) -> Real: ...
def NG() -> Nat: ...
def ng(s: Nat, m: Nat) -> Nat: ...
def gdat(s: Nat, m: Nat, a: Nat, i: Nat) -> Real: ...
def udat(s: Nat, m: Nat, a: Nat, i: Nat) -> Real: ...
def lamh(s: Nat, m: Nat, a: Nat, b: Nat) -> Real: ...
def fill(s: Nat, m: Nat, j: Nat, a: Nat) -> Real: ...
def nfl(s: Nat, m: Nat) -> Nat: ...
def dtot(s: Nat) -> Real: ...
def dres(s: Nat) -> Real: ...
@table(NR() + 1)
def rmesh(i: Nat) -> Real:
    return i / 30000 * exp(i / 7500) * (i / (i + 1500)) ** 3 if i < 30000 else 47.2 * exp((i - 30000) / 30)
@table(2, 3, NR())
def vlow(s: Nat, c: Nat, i: Nat) -> Real:
    return sum(min(vc(s, c, j) * exp(-abs(va(s, c, j)) * rmesh(i) ** 2), vc(s, c, j) * exp(-abs(va(s, c, j)) * rmesh(i + 1) ** 2)) for j in range(vn(s, c)))
def rsa(s: Nat, c: Nat, l: Nat, i: Nat) -> Real:
    return rsg(s, c, l, i) if rnod(s, c, l, i) == 0 else i / 16
def rcell(a: Real, b: Real, g: Real, h: Real) -> Real:
    return max(g + g ** 2 + a * ((h - g) / (b - a)), h + h ** 2 + b * ((h - g) / (b - a)))
assert all(all(rmesh(i) < rmesh(i + 1) for i in range(NR()))
    and 0 <= sum(vc(s, c, j) if va(s, c, j) == 0 else min(0, vc(s, c, j) * exp(-abs(va(s, c, j)) * rmesh(NR()) ** 2)) for j in range(vn(s, c)))
    and all(0 <= rsg(s, c, l, NR()) and all(rcell(rmesh(i), rmesh(i + 1), rsa(s, c, l, i), rsg(s, c, l, i + 1)) <= real(l) * (real(l) + 1) + 2 * min(rmesh(i) ** 2 * vlow(s, c, i), rmesh(i + 1) ** 2 * vlow(s, c, i)) for i in range(NR())) for l in range(6))
    and all(rnod(s, c, 5, i) == 0 for i in range(NR()))
    and sum((2 * l + 1) * sum(0 if rnod(s, c, l, i) == 0 else 1 for i in range(NR())) for l in range(5)) <= sum(nneg(s, c, mt(t)) for t in range(9))
    for s in range(2) for c in range(3))
@table(2, 4, 5, ND(), ND())
def tH2(s: Nat, k: Nat, m: Nat, i: Nat, j: Nat) -> Real:
    return fH2(s, k, m, eA(s, m, i), ez(s, m, i), eA(s, m, j), ez(s, m, j)) if i < nd(s, m) and j <= i else 0
def mH2(s: Nat, k: Nat, m: Nat, i: Nat, j: Nat) -> Real:
    return tH2(s, k, m, i, j) if j <= i else tH2(s, k, m, j, i)
@table(2, 5, NG(), ND())
def gco(s: Nat, m: Nat, a: Nat, i: Nat) -> Real:
    return (gsU(s, m, a, i) if i < npr(s, m) else 0) if a < nor(s, m) else gdat(s, m, a, i)
@table(2, 3, 5, 24, ND())
def wco(s: Nat, c: Nat, m: Nat, j: Nat, i: Nat) -> Real:
    return -sum(wng(s, c, m, j, a) * gco(s, m, a, i) for a in range(ng(s, m)))
@table(2, 3, 5, 24, ND())
def uH(s: Nat, c: Nat, m: Nat, a: Nat, j: Nat) -> Real:
    return sum(ung(s, c, m, a, i) * mH(s, c, m, i, j) for i in range(nd(s, m)))
def res1(s: Nat, c: Nat, m: Nat, a: Nat) -> Real:
    return sum(ung(s, c, m, a, j) * sum(ung(s, c, m, a, i) * mH2(s, c, m, i, j) + wco(s, c, m, a, i) * mH(s, c, m, j, i) for i in range(nd(s, m))) + wco(s, c, m, a, j) * sum(ung(s, c, m, a, i) * mH(s, c, m, i, j) + wco(s, c, m, a, i) * mS(s, m, i, j) for i in range(nd(s, m))) for j in range(nd(s, m)))
assert all(psd(nneg(s, c, m), lambda a, b: -sum(ung(s, c, m, b, j) * uH(s, c, m, a, j) for j in range(nd(s, m))) - (1 if a == b else real(0))) for s in range(2) for c in range(3) for m in range(5))
@table(2, 5, NG(), NG())
def mM(s: Nat, m: Nat, a: Nat, b: Nat) -> Real:
    return sum(2 * vth(s, c) * sum(wng(s, c, m, j, a) * wng(s, c, m, j, b) for j in range(nneg(s, c, m))) for c in range(3))
@table(2, 5, NG(), ND())
def gS(s: Nat, m: Nat, a: Nat, j: Nat) -> Real:
    return sum(gco(s, m, a, i) * mS(s, m, i, j) for i in range(nd(s, m)))
@table(2, 5, NG(), NG())
def gU(s: Nat, m: Nat, a: Nat, b: Nat) -> Real:
    return sum(udat(s, m, b, j) * gS(s, m, a, j) for j in range(nd(s, m)))
@table(2, 5, NG(), NG())
def uM(s: Nat, m: Nat, a: Nat, b: Nat) -> Real:
    return sum(gU(s, m, e, a) * mM(s, m, e, b) for e in range(ng(s, m)))
@table(2, 5, NG(), ND())
def rco(s: Nat, m: Nat, a: Nat, i: Nat) -> Real:
    return dtot(s) * udat(s, m, a, i) + sum(uM(s, m, a, b) * gco(s, m, b, i) for b in range(ng(s, m))) - gco(s, m, a, i)
@table(2, 5, NG(), ND())
def rA(s: Nat, m: Nat, a: Nat, j: Nat) -> Real:
    return sum(udat(s, m, a, i) * mH2(s, 3, m, i, j) + rco(s, m, a, i) * mH(s, 3, m, j, i) for i in range(nd(s, m)))
@table(2, 5, NG(), ND())
def rB(s: Nat, m: Nat, a: Nat, j: Nat) -> Real:
    return sum(udat(s, m, a, i) * mH(s, 3, m, i, j) + rco(s, m, a, i) * mS(s, m, i, j) for i in range(nd(s, m)))
@table(2, 5, NG(), NG())
def gr0(s: Nat, m: Nat, a: Nat, b: Nat) -> Real:
    return gU(s, m, a, b) - sum(udat(s, m, b, j) * rB(s, m, a, j) for j in range(nd(s, m))) + 1 / dres(s) * sum(udat(s, m, b, j) * rA(s, m, a, j) + rco(s, m, b, j) * rB(s, m, a, j) for j in range(nd(s, m)))
def grn(s: Nat, m: Nat, a: Nat, b: Nat) -> Real:
    return (gr0(s, m, a, b) + gr0(s, m, b, a)) / 2
@table(2, 5, NG(), NG())
def mY(s: Nat, m: Nat, a: Nat, b: Nat) -> Real:
    return mM(s, m, a, b) - (lamh(s, m, a, b) if a < nor(s, m) and b < nor(s, m) else 0) - sum(fill(s, m, j, a) * fill(s, m, j, b) for j in range(nfl(s, m)))
@table(2, 5, NG(), NG())
def mYG(s: Nat, m: Nat, a: Nat, b: Nat) -> Real:
    return sum(mY(s, m, a, e) * grn(s, m, e, b) for e in range(ng(s, m)))
assert all(all(0 <= vth(s, c) for c in range(3)) and sum(vth(s, c) for c in range(3)) == 1 and 0 < dres(s) and show(sum(2 * vth(s, c) * sum(res1(s, c, mt(t), a) for t in range(9) for a in range(nneg(s, c, mt(t)))) for c in range(3))) + dres(s) <= dtot(s) for s in range(2))
assert all(nor(s, m) <= ng(s, m) and psd(ng(s, m), lambda a, b: grn(s, m, a, b) - (0.00000000000000000001 if a == b else 0) - sum(grn(s, m, e, a) * mYG(s, m, e, b) for e in range(ng(s, m)))) for s in range(2) for m in range(5))
def fnorm(s: Nat, m: Nat, j: Nat) -> Real:
    return sum(fill(s, m, j, b) * sum(fill(s, m, j, a) * sum(gco(s, m, b, i) * gS(s, m, a, i) for i in range(nd(s, m))) for a in range(ng(s, m))) for b in range(ng(s, m)))

def kn(s: Nat) -> Nat: ...
def kc(s: Nat, j: Nat) -> Real: ...
def ka(s: Nat, j: Nat) -> Real: ...
def itx(l: Nat, s: Nat, b: Nat, j: Nat, k: Nat) -> Nat: ...
def its(x: Nat) -> Nat: ...
def itb(x: Nat) -> Nat: ...
def itA(x: Nat) -> Nat: ...
def itB(x: Nat) -> Nat: ...
def itf(x: Nat) -> Nat: ...
def chn(l: Nat) -> Nat: ...
def chs(l: Nat, x: Nat) -> Nat: ...
def chr(l: Nat, u: Nat) -> Nat: ...
def chf(l: Nat, x: Nat) -> Nat: ...
def chl(l: Nat, x: Nat) -> Nat: ...
def ch_col(l: Nat, u: Nat, v: Nat) -> Nat:
    x = chr(l, u)
    return min(chf(l, x) + (u - chs(l, x)) * 32 + v, chl(l, x))
def rprim(s: Nat, d: Nat, e: Nat, b: Nat, p: Real, P: Real, q: Real, Q: Real) -> Real:
    i = (d - b) // 2
    j = (e - b) // 2
    pq = p * q
    ps = p + q
    x = -(p * q) * (P - Q) ** 2
    return pi ** 3 / real(2) ** (i + j + b) * sum(kc(s, k) * gtwo(i, j, b, p, q, pq, ps, x, abs(ka(s, k))) for k in range(kn(s)))
@table(4, 320, 320)
def prK(s: Nat, j: Nat, k: Nat) -> Real:
    return gfac(eA(s, j // 80, j % 80), ez(s, j // 80, j % 80), eA(s, k // 80, k % 80), ez(s, k // 80, k % 80))
@table(4, 320, 320)
def prP(s: Nat, j: Nat, k: Nat) -> Real:
    return gctr(eA(s, j // 80, j % 80), ez(s, j // 80, j % 80), eA(s, k // 80, k % 80), ez(s, k // 80, k % 80))
@table(4, 320, 320)
def prp(s: Nat, j: Nat, k: Nat) -> Real:
    return eA(s, j // 80, j % 80) + eA(s, k // 80, k % 80)
def ef0(s: Nat, b: Nat, j: Nat, k: Nat, l: Nat, o: Nat) -> Real:
    return prK(s, j, k) * prK(s, l, o) * rprim(s, j // 80 + k // 80, l // 80 + o // 80, b, prp(s, j, k), prP(s, j, k), prp(s, l, o), prP(s, l, o))
def NC() -> Nat: ...
def NL() -> Nat: ...
def itc(x: Nat) -> Nat: ...
def kls(c: Nat) -> Nat: ...
def klb(c: Nat) -> Nat: ...
def kld(c: Nat) -> Nat: ...
def kll(c: Nat) -> Nat: ...
def klA(c: Nat) -> Nat: ...
def klB(c: Nat) -> Nat: ...
def klp(c: Nat) -> Real:
    return prp(kls(c), klA(c), klB(c))
def klq(c: Nat, l: Nat) -> Nat:
    return min(c - kll(c) + l, NC() - 1)
def NK() -> Nat: ...
def kpre(i: Nat, j: Nat, b: Nat, p: Real, q: Real, k: Real) -> Real:
    return pi ** 3 / real(2) ** (i + j + b) * gtwo(i, j, b, p, q, p * q, p + q, 0, k)
def kexp(p: Real, q: Real, k: Real) -> Real:
    return -(p * q) * k / (p * q + k * (p + q))
@table(NC(), NL(), NK())
def kA(c: Nat, l: Nat, k: Nat) -> Real:
    return kc(kls(c), k) * kpre((kld(c) - klb(c)) // 2, (kld(klq(c, l)) - klb(c)) // 2, klb(c), klp(c), klp(klq(c, l)), abs(ka(kls(c), k)))
@table(NC(), NL(), NK())
def kB(c: Nat, l: Nat, k: Nat) -> Real:
    return kexp(klp(c), klp(klq(c, l)), abs(ka(kls(c), k)))
def efast(c: Nat, e: Nat, s: Nat, b: Nat, j: Nat, k: Nat, l: Nat, o: Nat) -> Real:
    x = (prP(s, j, k) - prP(s, l, o)) ** 2
    return prK(s, j, k) * prK(s, l, o) * sum(kA(c, e, i) * exp(kB(c, e, i) * x) for i in range(kn(s))) if kls(c) == s and klb(c) == b and kld(c) == j // 80 + k // 80 and kld(klq(c, e)) == l // 80 + o // 80 and klp(c) == prp(s, j, k) and klp(klq(c, e)) == prp(s, l, o) else ef0(s, b, j, k, l, o)
@table(chn(0), 32)
def et0(u: Nat, v: Nat) -> Real:
    x = chr(0, u)
    y = ch_col(0, u, v)
    return efast(itc(x), kll(itc(y)), its(x), itb(x), itA(x), itB(x), itA(y), itB(y))
def em0(s: Nat, b: Nat, j: Nat, k: Nat, l: Nat, o: Nat) -> Real:
    c = itf(itx(0, s, b, l, o))
    u = chs(0, itx(0, s, b, j, k)) + c // 32
    x = chr(0, u)
    y = ch_col(0, u, c % 32)
    return et0(u, c % 32) if its(x) == s and itb(x) == b and itA(x) == j and itB(x) == k and itA(y) == l and itB(y) == o else ef0(s, b, j, k, l, o)
def eg0(s: Nat, b: Nat, j: Nat, k: Nat, l: Nat, o: Nat) -> Real:
    return em0(s, b, j, k, l, o) if l * 320 + o <= j * 320 + k else em0(s, b, l, o, j, k)
def ef1(s: Nat, b: Nat, j: Nat, k: Nat, l: Nat, o: Nat) -> Real:
    return sum(gsU(s, l // 80, l % 80, i) * eg0(s, b, j, k, max(l // 80 * 80 + i, o), min(l // 80 * 80 + i, o)) for i in range(npr(s, l // 80)))
@table(chn(1), 32)
def et1(u: Nat, v: Nat) -> Real:
    x = chr(1, u)
    y = ch_col(1, u, v)
    return ef1(its(x), itb(x), itA(x), itB(x), itA(y), itB(y))
def em1(s: Nat, b: Nat, j: Nat, k: Nat, l: Nat, o: Nat) -> Real:
    c = itf(itx(1, s, b, l, o))
    u = chs(1, itx(0, s, b, j, k)) + c // 32
    x = chr(1, u)
    y = ch_col(1, u, c % 32)
    return et1(u, c % 32) if its(x) == s and itb(x) == b and itA(x) == j and itB(x) == k and itA(y) == l and itB(y) == o else ef1(s, b, j, k, l, o)
def ef2(s: Nat, b: Nat, j: Nat, k: Nat, l: Nat, o: Nat) -> Real:
    return sum(gsU(s, o // 80, o % 80, i) * em1(s, b, j, k, l, o // 80 * 80 + i) for i in range(npr(s, o // 80)))
@table(chn(2), 32)
def et2(u: Nat, v: Nat) -> Real:
    x = chr(2, u)
    y = ch_col(2, u, v)
    return ef2(its(x), itb(x), itA(x), itB(x), itA(y), itB(y))
def em2(s: Nat, b: Nat, j: Nat, k: Nat, l: Nat, o: Nat) -> Real:
    c = itf(itx(2, s, b, l, o))
    u = chs(2, itx(0, s, b, j, k)) + c // 32
    x = chr(2, u)
    y = ch_col(2, u, c % 32)
    return et2(u, c % 32) if its(x) == s and itb(x) == b and itA(x) == j and itB(x) == k and itA(y) == l and itB(y) == o else ef2(s, b, j, k, l, o)
def ef3(s: Nat, b: Nat, j: Nat, k: Nat, l: Nat, o: Nat) -> Real:
    return sum(gsU(s, l // 80, l % 80, i) * em2(s, b, max(l // 80 * 80 + i, o), min(l // 80 * 80 + i, o), j, k) for i in range(npr(s, l // 80)))
@table(chn(3), 32)
def et3(u: Nat, v: Nat) -> Real:
    x = chr(3, u)
    y = ch_col(3, u, v)
    return ef3(its(x), itb(x), itA(x), itB(x), itA(y), itB(y))
def em3(s: Nat, b: Nat, j: Nat, k: Nat, l: Nat, o: Nat) -> Real:
    c = itf(itx(1, s, b, l, o))
    u = chs(3, itx(2, s, b, j, k)) + c // 32
    x = chr(3, u)
    y = ch_col(3, u, c % 32)
    return et3(u, c % 32) if its(x) == s and itb(x) == b and itA(x) == j and itB(x) == k and itA(y) == l and itB(y) == o else ef3(s, b, j, k, l, o)
def ef4(s: Nat, b: Nat, j: Nat, k: Nat, l: Nat, o: Nat) -> Real:
    return sum(gsU(s, o // 80, o % 80, i) * em3(s, b, j, k, l, o // 80 * 80 + i) for i in range(npr(s, o // 80)))
@table(chn(4), 32)
def et4(u: Nat, v: Nat) -> Real:
    x = chr(4, u)
    y = ch_col(4, u, v)
    return ef4(its(x), itb(x), itA(x), itB(x), itA(y), itB(y))
def em4(s: Nat, b: Nat, j: Nat, k: Nat, l: Nat, o: Nat) -> Real:
    c = itf(itx(2, s, b, l, o))
    u = chs(4, itx(2, s, b, j, k)) + c // 32
    x = chr(4, u)
    y = ch_col(4, u, c % 32)
    return et4(u, c % 32) if its(x) == s and itb(x) == b and itA(x) == j and itB(x) == k and itA(y) == l and itB(y) == o else ef4(s, b, j, k, l, o)
def orad(s: Nat, p: Nat) -> Nat:
    return mt(ot(s, p)) * 80 + oa(s, p)
def eri(s: Nat, p: Nat, q: Nat, r: Nat, u: Nat) -> Real:
    return sum(em4(s, angb(ot(s, p), ot(s, q), ot(s, r), ot(s, u), e), max(orad(s, r), orad(s, u)), min(orad(s, r), orad(s, u)), max(orad(s, p), orad(s, q)), min(orad(s, p), orad(s, q))) * angc(ot(s, p), ot(s, q), ot(s, r), ot(s, u), e) for e in range(angn(ot(s, p), ot(s, q), ot(s, r), ot(s, u))))

# Frames f: 0 for the pair inequality, 1 for the singlet G, 2 for the triplet G, 3 for Q.
def frn(s: Nat, f: Nat, x: Nat) -> Nat: ...
def frb(s: Nat, f: Nat, x: Nat, u: Nat) -> Nat: ...
def frp(s: Nat, f: Nat, x: Nat, u: Nat) -> Nat: ...
def frc(s: Nat, f: Nat, x: Nat, u: Nat) -> Real: ...
def frd(s: Nat, f: Nat, x: Nat, u: Nat) -> Real: ...
def nblk(s: Nat, f: Nat) -> Nat: ...
def nrep(s: Nat, f: Nat) -> Nat: ...
def brep(s: Nat, f: Nat, b: Nat) -> Nat: ...
def bsz(s: Nat, f: Nat, b: Nat) -> Nat: ...
def boff(s: Nat, f: Nat, b: Nat) -> Nat: ...
def zrow(r: Nat) -> Nat: ...
def zdg(r: Nat) -> Real: ...
def zlo(k: Nat) -> Real: ...
def zhi(k: Nat) -> Real: ...
def gref(s: Nat, p: Nat, q: Nat) -> Real: ...
def NP() -> Nat: ...
def NB() -> Nat: ...
def NN() -> Nat: ...
def NZ() -> Nat: ...
def rws(r: Nat) -> Nat: ...
def rwb(r: Nat) -> Nat: ...
def rwi(r: Nat) -> Nat: ...
def rwn(r: Nat) -> Nat: ...
def rwx(r: Nat, e: Nat) -> Nat: ...
def rwc(r: Nat, e: Nat) -> Real: ...
def wid(s: Nat) -> Real: ...
def clq(s: Nat, c: Nat, e: Nat) -> Real: ...
def clw(s: Nat, c: Nat, e: Nat) -> Real: ...
def vB(s: Nat, c: Nat) -> Real: ...
def csh(s: Nat) -> Real: ...
def hyc(s: Nat, c: Nat) -> Real: ...
def kap(s: Nat) -> Real:
    return 1 - 8 * sum(hyc(s, c) for c in range(3))
def wmu(s: Nat) -> Real:
    return 1 / sqrt(wid(s) + wid(s))
def clm(s: Nat, c: Nat, e: Nat) -> Real:
    return 1 / sqrt(wid(s) + clw(s, c, e))
def nucP(s: Nat, c: Nat, r: Real, R: Real, k: Nat) -> Real:
    return qm_below_poles(hyc(s, c), -nuZ(s, c), 4, r, R, k) + sum(qm_below_soft(clq(s, c, e), clm(s, c, e), 4, r, R, k) for e in range(2)) + sum(qm_below_gaussian(-(kap(s) * vth(s, c) * vc(s, c, j)), abs(va(s, c, j)), 4, r, R, k) for j in range(vn(s, c)))
assert all(0 < wid(s) and 0 <= kap(s) and all(0 < hyc(s, c) and all(0 < clw(s, c, e) for e in range(2)) and all(vB(s, c) <= nucP(s, c, pmesh(i), pmesh(i + 1), 0) + sum(min(0, nucP(s, c, pmesh(i), pmesh(i + 1), k + 1)) for k in range(4)) for i in range(9000)) for c in range(3)) for s in range(2))
def umesh(i: Nat) -> Real:
    return 0 if i == 0 or i == 400000 else (exp((i + 5) / 50000) - 1) / 100 if i < 390000 else exp((i - 390000) / 500) * 24.4
def uP(s: Nat, r: Real, R: Real, k: Nat) -> Real:
    return sum(qm_below_gaussian(kc(s, j), abs(ka(s, j)), 3, r, R, k) for j in range(kn(s)))
def wP(s: Nat, r: Real, R: Real, k: Nat) -> Real:
    return qm_below_poles(0, 1, 1, r, R, k) + qm_below_soft(-1, wmu(s), 1, r, R, k)
def ulow(s: Nat, r: Real, R: Real) -> Real:
    return uP(s, r, R, 0) + sum(min(0, uP(s, r, R, k + 1)) for k in range(3)) if r < R else sum(kc(s, j) if ka(s, j) == 0 else min(0, kc(s, j) * exp(-abs(ka(s, j)) * r ** 2)) for j in range(kn(s)))
@table(2, 400000)
def ulo(s: Nat, i: Nat) -> Real:
    return ulow(s, umesh(i), umesh(i + 1))
assert all(0 < ulo(s, i) and (umesh(i) < umesh(i + 1) or i == 399999) and (i != 399999 or 0 < umesh(i)) and 1 / ulo(s, i) - csh(s) <= (wP(s, umesh(i), umesh(i + 1), 0) + sum(min(0, wP(s, umesh(i), umesh(i + 1), k + 1)) for k in range(1)) if i < 390000 else 0) for s in range(2) for i in range(400000))
assert all(all(frb(s, f, x, u) < nblk(s, f) and frp(s, f, x, u) < bsz(s, f, brep(s, f, frb(s, f, x, u))) for x in range(nn(s) * nn(s)) for u in range(frn(s, f, x))) and all(brep(s, f, b) < nrep(s, f) for b in range(nblk(s, f))) for s in range(2) for f in range(4))
@table(NZ())
def zval(k: Nat) -> Real:
    return zlo(k) + 256 * zhi(k)
def zrep(s: Nat, f: Nat, b: Nat, i: Nat, j: Nat) -> Real:
    return zdg(boff(s, f, b) + i) if i == j else zval(zrow(boff(s, f, b) + max(i, j)) + min(i, j))
assert all(psd(bsz(s, f + 1, b), lambda i, j: zrep(s, f + 1, b, i, j)) for s in range(2) for f in range(3) for b in range(nrep(s, f + 1)))
def zblk(s: Nat, f: Nat, b: Nat, i: Nat, j: Nat) -> Real:
    return zrep(s, f, brep(s, f, b), i, j)
def zex(s: Nat, f: Nat, x: Nat, y: Nat) -> Real:
    return sum(frc(s, f, x, u) * zblk(s, f, frb(s, f, x, u), frp(s, f, x, u), frp(s, f, y, v)) * frc(s, f, y, v) if frb(s, f, x, u) == frb(s, f, y, v) else 0 for u in range(frn(s, f, x)) for v in range(frn(s, f, y)))
def zz(s: Nat, f: Nat, p: Nat, q: Nat, r: Nat, u: Nat) -> Real:
    return zex(s, f, p * nn(s) + q, r * nn(s) + u)
def yy4(s: Nat, p: Nat, q: Nat, r: Nat, u: Nat) -> Real:
    return 2 * (zz(s, 1, p, r, u, q) - zz(s, 2, p, r, u, q) - 2 * zz(s, 2, p, u, r, q) + zz(s, 3, p, q, r, u))
def yys(s: Nat, p: Nat, q: Nat, r: Nat, u: Nat) -> Real:
    return (yy4(s, p, q, r, u) + yy4(s, q, p, u, r)) / 2
def yfull(s: Nat, x: Nat, y: Nat) -> Real:
    return yys(s, x // nn(s), x % nn(s), y // nn(s), y % nn(s))
def ufull(s: Nat, x: Nat, y: Nat) -> Real:
    return eri(s, x // nn(s), y // nn(s), x % nn(s), y % nn(s))
EPS = 0.0000000001
ETA = 0.000000000000001
@table(2, NN(), NN())
def zg(s: Nat, p: Nat, q: Nat) -> Real:
    return sum(0 if gref(s, r, u) == 0 else gref(s, r, u) * zz(s, 1, p, q, r, u) for r in range(nn(s)) for u in range(nn(s)))
@table(2, NN(), NN())
def lam(s: Nat, p: Nat, q: Nat) -> Real:
    return sum(zz(s, 1, p, r, q, r) + 3 * zz(s, 2, p, r, q, r) - 2 * zz(s, 3, r, p, r, q) - 2 * zz(s, 3, p, r, q, r) + zz(s, 3, r, p, q, r) + zz(s, 3, p, r, r, q) for r in range(nn(s))) - zg(s, p, q) - sum(0 if gref(s, r, u) == 0 else gref(s, r, u) * zz(s, 1, r, u, p, q) for r in range(nn(s)) for u in range(nn(s)))
assert all(psd(nn(s), lambda p, q: -lam(s, p, q) - kap(s) * (lamh(s, mt(ot(s, p)), oa(s, p), oa(s, q)) if ot(s, p) == ot(s, q) else 0)) for s in range(2))
def zconst(s: Nat) -> Real:
    return sum(4 * zz(s, 3, p, q, p, q) - 2 * zz(s, 3, p, q, q, p) + gref(s, p, q) * zg(s, p, q) for p in range(nn(s)) for q in range(nn(s)))
def softc(m: Real, r: Real) -> Real:
    return 2 * m / sqrt(pi) * boys(0, m ** 2 * r ** 2)
def oconst(s: Nat) -> Real:
    return nurep(s) - 91 * csh(s) - 14 * (1 / sqrt(2 * pi * wid(s))) - sum(clq(s, c, e) * softc(1 / sqrt(clw(s, c, e) + clw(s, d, f)), abs(nuz(s, c) - nuz(s, d))) * clq(s, d, f) for c in range(3) for e in range(2) for d in range(3) for f in range(2)) / 2
@table(2)
def elow(s: Nat) -> Real:
    return show(oconst(s) - zconst(s) + 14 * (sum(vB(s, c) for c in range(3)) - kap(s) * dtot(s)) - kap(s) * sum(2 * fnorm(s, mt(t), j) for t in range(9) for j in range(nfl(s, mt(t)))))
# Any blocks would be sound here. They are compared with the true matrices below.
@table(NP(), NB() + 1)
def tUY(r: Nat, j: Nat) -> Real:
    s = rws(r)
    t = r - rwi(r) + j
    return sum(rwc(r, e) * rwc(t, f) * ufull(s, rwx(r, e), rwx(t, f)) for e in range(rwn(r)) for f in range(rwn(t))) + (EPS / 2 * rwn(r) if r == t else 0) if j <= rwi(r) else (
        sum(rwc(r, e) * rwc(t - 1, f) * (yfull(s, rwx(r, e), rwx(t - 1, f)) + yfull(s, rwx(t - 1, f), rwx(r, e))) for e in range(rwn(r)) for f in range(rwn(t - 1))) + (EPS * rwn(r) if r == t - 1 else 0)) / (2 * rwn(r) * rwn(t - 1)) if j <= bsz(s, 0, rwb(r)) else 0
def urep(s: Nat, b: Nat, i: Nat, j: Nat) -> Real:
    return tUY(boff(s, 0, b) + max(i, j), min(i, j))
def yrep(s: Nat, b: Nat, i: Nat, j: Nat) -> Real:
    return tUY(boff(s, 0, b) + min(i, j), max(i, j) + 1)
def ublk(s: Nat, b: Nat, i: Nat, j: Nat) -> Real:
    return urep(s, brep(s, 0, b), i, j)
def yblk(s: Nat, b: Nat, i: Nat, j: Nat) -> Real:
    return yrep(s, brep(s, 0, b), i, j)
def iblk(s: Nat, b: Nat, i: Nat, j: Nat) -> Real:
    return real(1) if i == j else 0
def exU(s: Nat, x: Nat, y: Nat) -> Real:
    return sum(frd(s, 0, x, u) * ublk(s, frb(s, 0, x, u), frp(s, 0, x, u), frp(s, 0, y, v)) * frd(s, 0, y, v) if frb(s, 0, x, u) == frb(s, 0, y, v) else 0 for u in range(frn(s, 0, x)) for v in range(frn(s, 0, y)))
def exY(s: Nat, x: Nat, y: Nat) -> Real:
    return sum(frc(s, 0, x, u) * yblk(s, frb(s, 0, x, u), frp(s, 0, x, u), frp(s, 0, y, v)) * frc(s, 0, y, v) if frb(s, 0, x, u) == frb(s, 0, y, v) else 0 for u in range(frn(s, 0, x)) for v in range(frn(s, 0, y)))
def exI(s: Nat, x: Nat, y: Nat) -> Real:
    return sum(frd(s, 0, x, u) * iblk(s, frb(s, 0, x, u), frp(s, 0, x, u), frp(s, 0, y, v)) * frc(s, 0, y, v) if frb(s, 0, x, u) == frb(s, 0, y, v) else 0 for u in range(frn(s, 0, x)) for v in range(frn(s, 0, y)))
assert all(sum(bsz(s, 0, brep(s, 0, b)) for b in range(nblk(s, 0))) == nn(s) * nn(s) and nn(s) * nn(s) * ETA <= EPS and all(exI(s, x, y) == (1 if x == y else real(0)) for x in range(nn(s) * nn(s)) for y in range(nn(s) * nn(s))) for s in range(2))
assert all(abs(2 * (exU(s, x, y) - ufull(s, x, y)) - (EPS if x == y else 0)) <= ETA and abs(2 * exY(s, x, y) - yfull(s, x, y) - yfull(s, y, x) - (EPS if x == y else 0)) <= ETA for s in range(2) for x in range(nn(s) * nn(s)) for y in range(x + 1))
@table(NP(), NB())
def tU(r: Nat, j: Nat) -> Real:
    return urep(rws(r), rwb(r), j, rwi(r)) if j < bsz(rws(r), 0, rwb(r)) else 0
@table(NP(), NB())
def tY(r: Nat, j: Nat) -> Real:
    return yrep(rws(r), rwb(r), rwi(r), j) if j < bsz(rws(r), 0, rwb(r)) else 0
@table(NP(), NB())
def tYU(r: Nat, k: Nat) -> Real:
    t = boff(rws(r), 0, rwb(r)) + k
    n = bsz(rws(r), 0, rwb(r))
    return sum(tY(t, j) * tU(r, j) for j in range(n)) if k < n else 0
def uyuf(n: Nat, r: Nat, t: Nat) -> Real:
    return sum(tU(r, k) * tYU(t, k) for k in range(n))
def pent(s: Nat, b: Nat, i: Nat, j: Nat) -> Real:
    return 0 if i < j else (1 if i == j else real(2)) * (urep(s, b, i, j) - (ETA if i == j else 0) - uyuf(bsz(s, 0, b), boff(s, 0, b) + i, boff(s, 0, b) + j))
assert all(all(rws(boff(s, 0, b) + i) == s and rwb(boff(s, 0, b) + i) == b and rwi(boff(s, 0, b) + i) == i for i in range(bsz(s, 0, b))) and psd(bsz(s, 0, b), lambda i, j: pent(s, b, i, j)) for s in range(2) for b in range(nrep(s, 0)))

def tdat(s: Nat, i: Nat, j: Nat, a: Nat, b: Nat) -> Real: ...
def uy(s: Nat) -> Real: ...
def NV() -> Nat: ...
def ukap(s: Nat) -> Real:
    return 1 + 112 * uy(s)
def upN(s: Nat, c: Nat, r: Real, R: Real, k: Nat) -> Real:
    return qm_below_poles(0, nuZ(s + 2, c), 4, r, R, k) + sum(qm_below_gaussian(ukap(s) * vth(s + 2, c) * vc(s + 2, c, j), abs(va(s + 2, c, j)), 4, r, R, k) for j in range(vn(s + 2, c)))
def upE(s: Nat, r: Real, R: Real, k: Nat) -> Real:
    return qm_below_poles(uy(s), -1, 4, r, R, k) + sum(qm_below_gaussian(ukap(s) * kc(s + 2, j), abs(ka(s + 2, j)), 4, r, R, k) for j in range(kn(s + 2)))
def uB(s: Nat) -> Real: ...
assert all(0 < uy(s) and nn(s + 2) == 7 + NV() and all(uB(s) <= upE(s, pmesh(i), pmesh(i + 1), 0) + sum(min(0, upE(s, pmesh(i), pmesh(i + 1), k + 1)) for k in range(4)) for i in range(9000))
    and all(0 <= nuZ(s + 2, c) and all(-0.00000001 <= upN(s, c, pmesh(i), pmesh(i + 1), 0) + sum(min(0, upN(s, c, pmesh(i), pmesh(i + 1), k + 1)) for k in range(4)) for i in range(9000)) for c in range(3)) for s in range(2))
@table(2, 7, 7, NV(), NV())
def tt(s: Nat, i: Nat, j: Nat, a: Nat, b: Nat) -> Real:
    return tdat(s, i, j, a, b) + tdat(s, j, i, b, a)
@table(2, 7, 7, NV(), NV())
def th(s: Nat, i: Nat, j: Nat, a: Nat, b: Nat) -> Real:
    return 2 * tt(s, i, j, a, b) - tt(s, i, j, b, a)
def tq(s: Nat, i: Nat, j: Nat, a: Nat, b: Nat, k: Nat, l: Nat, c: Nat, d: Nat) -> Real:
    return tt(s, i, j, a, b) * th(s, k, l, c, d) + tt(s, i, j, b, a) * th(s, k, l, d, c)
@table(2)
def cN(s: Nat) -> Real:
    return 1 + sum(tq(s, i, j, a, b, i, j, a, b) / 2 for a in range(NV()) for b in range(NV()) for i in range(7) for j in range(7))
@table(2, NV(), NV())
def cV(s: Nat, a: Nat, b: Nat) -> Real:
    return sum(tq(s, i, j, a, c, i, j, b, c) for c in range(NV()) for i in range(7) for j in range(7))
@table(2, 7, 7)
def cH(s: Nat, i: Nat, j: Nat) -> Real:
    return sum(tq(s, i, k, a, b, j, k, a, b) for a in range(NV()) for b in range(NV()) for k in range(7))
def cO(s: Nat, i: Nat, j: Nat) -> Real:
    return (2 * cN(s) if i == j else 0) - cH(s, j, i)
def cJ(s: Nat, i: Nat, a: Nat, j: Nat, b: Nat) -> Real:
    return (2 * cV(s, a, b) if i == j else 0) - sum(2 * tq(s, j, k, a, c, i, k, b, c) for c in range(NV()) for k in range(7))
def cK(s: Nat, i: Nat, a: Nat, j: Nat, b: Nat) -> Real:
    return sum(2 * th(s, j, k, a, c) * th(s, i, k, b, c) for c in range(NV()) for k in range(7)) - (cV(s, a, b) if i == j else 0)
def c4V(s: Nat, a: Nat, b: Nat, c: Nat, d: Nat) -> Real:
    return 2 * sum(tt(s, i, j, a, b) * th(s, i, j, c, d) for i in range(7) for j in range(7))
def c4O(s: Nat, i: Nat, j: Nat, k: Nat, l: Nat) -> Real:
    return (2 * cO(s, i, k) if j == l else 0) - (cO(s, i, l) if j == k else 0) + (cH(s, k, j) if i == l else 0) - (2 * cH(s, l, j) if i == k else 0) + sum(tq(s, l, k, a, b, j, i, a, b) for a in range(NV()) for b in range(NV()))
def cg1(s: Nat, p: Nat, q: Nat) -> Real:
    return (cO(s, p, q) if q < 7 else 0) if p < 7 else (0 if q < 7 else cV(s, p - 7, q - 7))
def cg2(s: Nat, p: Nat, q: Nat, r: Nat, u: Nat) -> Real:
    return (((c4O(s, p, q, r, u) if u < 7 else 0) if r < 7 else (0 if u < 7 else -2 * th(s, p, q, r - 7, u - 7))) if q < 7 else ((0 if u < 7 else cJ(s, p, q - 7, r, u - 7)) if r < 7 else (cK(s, p, q - 7, u, r - 7) if u < 7 else 0))) if p < 7 else (
        ((0 if u < 7 else cK(s, q, p - 7, r, u - 7)) if r < 7 else (cJ(s, q, p - 7, u, r - 7) if u < 7 else 0)) if q < 7 else ((-2 * th(s, r, u, p - 7, q - 7) if u < 7 else 0) if r < 7 else (0 if u < 7 else c4V(s, p - 7, q - 7, r - 7, u - 7))))
def hmo(s: Nat, p: Nat, q: Nat) -> Real:
    return sum(gsU(s, mt(ot(s, q)), oa(s, q), j) * sum(gsU(s, mt(ot(s, p)), oa(s, p), i) * mH(s, 3, mt(ot(s, p)), i, j) for i in range(npr(s, mt(ot(s, p))))) for j in range(npr(s, mt(ot(s, q)))))  if ot(s, p) == ot(s, q) else 0
@table(2)
def cE(s: Nat) -> Real:
    return sum(hmo(s + 2, p, q) * cg1(s, p, q) for p in range(7 + NV()) for q in range(7 + NV())) + sum(0 if angn(ot(s + 2, p), ot(s + 2, q), ot(s + 2, r), ot(s + 2, u)) == 0 else eri(s + 2, p, q, r, u) * cg2(s, p, r, q, u) for p in range(7 + NV()) for q in range(7 + NV()) for r in range(7 + NV()) for u in range(7 + NV())) / 2
def ucon(s: Nat) -> Real:
    return nurep(s + 2) - 91 * uB(s) + 0.00000042
def eup(s: Nat) -> Real:
    return show(ukap(s) * cE(s) / cN(s) + ucon(s))
assert all(0 < cN(s) for s in range(2))

assert -1.045 <= show(elow(0) - eup(1)) and show(eup(0) - elow(1)) < 0.957
```

The certificate's arrays, by value or by size: angn: 7 × 7 × 7 × 7; angb: 7 × 7 × 7 × 7 × 4; angc: 7 × 7 × 7 × 7 × 4; ND = 374; nd = [[371, 204, 148, 98, 56], [374, 206, 150, 99, 56], [54, 29, 13, 3, 0], [54, 29, 13, 3, 0]]; ea: 4 × 5 × 374; ez: 4 × 5 × 374; npr = [[62, 40, 22, 9, 0], [62, 40, 22, 9, 0], [54, 29, 13, 3, 0], [54, 29, 13, 3, 0]]; nor = [[39, 22, 10, 4, 0], [39, 22, 10, 4, 0], [40, 22, 10, 3, 0], [40, 22, 10, 3, 0]]; nn = [111, 111, 110, 110]; ot: 4 × 111; oa: 4 × 111; opi: 4 × 9 × 40; oc: 4 × 5 × 80 × 80; vn = [[29, 29, 18], [29, 29, 18], [35, 35, 23], [35, 35, 23]]; vth = [[0.46875, 0.40625, 0.125], [0.40625, 0.46875, 0.125], [1.0, 1.0, 1.0], [1.0, 1.0, 1.0]]; kn = [14, 14, 24, 24]; vc: 4 × 3 × 40; kc: 4 × 24; va: 4 × 3 × 40; ka: 4 × 24; itx: 3 × 4 × 7 × 320 × 320; kls: 2794; klb: 2794; kld: 2794; kll: 2794; klA: 2794; klB: 2794; itc: 36270; NC = 2794; NL = 210; NK = 24; its: 81128; itb: 81128; itA: 81128; itB: 81128; itf: 81128; chs: 5 × 81128; chf: 5 × 81128; chl: 5 × 81128; chr: 5 × 2234660; chn = [1375360, 2234660, 1025540, 894334, 419422]; NR = 30200; rsd: 2 × 3 × 6 × 30201; rnod: 2 × 3 × 6 × 30201; NG = 97; nneg = [[[17, 11, 6, 3, 1], [17, 11, 6, 3, 1], [10, 6, 3, 1, 0]], [[17, 11, 6, 3, 1], [17, 11, 6, 3, 1], [10, 6, 3, 1, 0]]]; ung: 2 × 3 × 5 × 24 × 374; wng: 2 × 3 × 5 × 24 × 97; ng = [[97, 59, 30, 13, 2], [97, 59, 30, 13, 2]]; nfl = [[3, 0, 0, 1, 0], [1, 0, 0, 0, 0]]; gdat: 2 × 5 × 97 × 374; udat: 2 × 5 × 97 × 374; lamh: 2 × 5 × 39 × 39; fill: 2 × 5 × 3 × 97; dtot = [0.10961257301077501, 0.12405260443728808]; dres = [0.09978403290548117, 0.11709422061429284]; hyc = [[1.12e-06, 1.12e-06, 2.5e-07], [1.12e-06, 1.12e-06, 2.5e-07]]; uy = [1.6e-07, 1.6e-07]; vB: 2 × 3; uB = [-1.0667072548338325e-07, -1.0667072548338325e-07]; tdat: 2 × 7 × 7 × 103 × 103; NV = 103; wid = [8, 8]; clq: 2 × 3 × 2; clw = [[[6, 10], [6, 10], [6, 10]], [[6, 10], [6, 10], [6, 10]]]; gref: 2 × 111 × 111; NN = 111; frn: 2 × 4 × 12321; frb: 2 × 4 × 12321 × 4; frp: 2 × 4 × 12321 × 4; frc: 2 × 4 × 12321 × 4; frd: 2 × 4 × 12321 × 4; nblk = [[28, 14, 14, 28], [28, 14, 14, 28]]; nrep = [[16, 8, 8, 16], [16, 8, 8, 16]]; brep: 2 × 4 × 40; bsz: 2 × 4 × 40; boff: 2 × 4 × 40; zrow: 21384; zdg: 21384; ….

The calls to `show` printed:

```text
[0.009818540072456745467243628 +/- 9.87e-27]
[0.006948383837788053693303236 +/- 4.23e-27]
[-94.35158569501911388949949 +/- 4.1e-26]
[-94.24744456262778393720947 +/- 9.15e-25]
[-93.31244638065897629651590 +/- 4.04e-24]
[-1.039139314360137592983586 +/- 1.14e-26]
[-93.29365208778248977555107 +/- 4.76e-24]
[0.9537924748452941616584038 +/- 3.96e-26]
```

## Proof

Comments that start with `-->` or `/->` are Lean's own output: what is new in the first goal and its hypotheses before the next tactic, apart from very long entries. In them, … is a subterm that hasn't changed since that goal or hypothesis was last shown.

```lean
-- Left out here: 1368 repetitive declarations (Config, unit, unitOf, …, Facts).
section
noncomputable section
namespace W
open QM Finset Numerics Real
macro "scong " i:rcasesPat h:rcasesPat : tactic => `(tactic| (refine Finset.sum_congr rfl ?_; intro j hj; replace hj := Finset.mem_range.1 hj; revert j; rintro $i:rcasesPat $h:rcasesPat))
macro "isplit" : tactic => `(tactic| simp (disch := fun_prop) only [integral_add, integral_sub, integral_finsetSum, integral_const_mul, integral_div])
lemma df0 : df 0 = 1 := by rw [df]; simp
lemma df1 : df 1 = 0 := by rw [df]; simp
lemma df2 (k) : df (k+2) = (k+1) * df k := by rw [df]; simp
lemma imom {p : ℝ} (hp : 0 < p) (n : ℕ) : Integrable fun x : ℝ => x^n * exp (-p*x^2) := by
  simpa using integrable_rpow_mul_exp_neg_mul_sq hp (s := n) (by linarith [Nat.cast_nonneg (α := ℝ) n])
lemma mom {p : ℝ} (hp : 0 < p) (n : ℕ) : ∫ x : ℝ, x^n * exp (-p*x^2) = df n * (1/(2*p))^(n/2) * √(π/p) := …  -- left out, as it's proved elsewhere
lemma dfpow (u : ℝ) (n) : df n * (u^2)^(n/2) = df n * u^n := by
  induction n using Nat.twoStepInduction with
  --> ⊢ df 0 * (u ^ 2) ^ (0 / 2) = df 0 * u ^ 0
  | zero => simp
  --> ⊢ df 1 * (u ^ 2) ^ (1 / 2) = df 1 * u ^ 1
  | one => simp [df1]
  --> h : df n * (u ^ 2) ^ (n / 2) = df n * u ^ n
  --> a✝ : df (n + 1) * (u ^ 2) ^ ((n + 1) / 2) = df (n + 1) * u ^ (n + 1)
  --> ⊢ df (n + 2) * (u ^ 2) ^ ((n + 2) / 2) = df (n + 2) * u ^ (n + 2)
  | more n h _ => rw [df2, Nat.add_div_right _ two_pos]; /-> ⊢ (↑n + 1) * df n * (u ^ 2) ^ (n / 2 + 1) = (↑n + 1) * df n * u ^ (n + 2) -/ linear_combination (n+1)*u^2*h
lemma momu {p u : ℝ} (hp : 0 < p) (hu : 1/(2*p) = u^2) (n : ℕ) (P : ℝ) : ∫ x : ℝ, (x-P)^n * exp (-p*(x-P)^2) = df n * u^n * √(π/p) := by
  rw [integral_sub_right_eq_self (fun x => x^n * exp (-p*x^2)), mom hp, hu, dfpow]
def ax (z : ℝ) : Space := !₂[0,0,z]
lemma nsq (x : Space) (z) : ‖x - ax z‖^2 = x 0^2 + x 1^2 + (x 2 - z)^2 := by
  simp [EuclideanSpace.norm_sq_eq, Fin.sum_univ_three, ax]
def gs (a z : ℝ) (x : Space) := exp (-a*‖x - ax z‖^2)
def hp (t : ℕ) (x : Space) := ∑ k ∈ range (Numerics.mt t+1), hco t k * (x 0^(Numerics.mt t-k) * x 1^k)
@[fun_prop] lemma hp_t (t) : Tempered (hp t) := by unfold hp; /-> ⊢ Tempered fun x => ∑ k ∈ range (Numerics.mt t + 1), hco t k * (x.ofLp 0 ^ (Numerics.mt t - k) * x.ofLp 1 ^ k) -/ fun_prop
@[fun_prop] lemma gs_t {a : ℝ} (h : 0 < a) (z) : Trial (gs a z) := by unfold gs; fun_prop (disch := positivity)
lemma slow_exp {E} [NormedAddCommGroup E] [MeasurableSpace E] {a : ℝ} (h : 0 ≤ a) {r : E → ℝ} (hr : Measurable r) : Slow fun x => exp (-a*r x^2) :=
  ⟨by fun_prop, 1, 0, fun x => by simp; /-> ⊢ 0 ≤ a * r x ^ 2 -/ positivity⟩
lemma gs_s {a : ℝ} (h : 0 ≤ a) (z) : Slow (gs a z) := slow_exp h (by fun_prop)
lemma gs_mul {a b : ℝ} (h : 0 < a+b) (z w x) : gs a z x * gs b w x = gfac a z b w * gs (a+b) (gctr a z b w) x := by
  simp only [gs, gfac, gctr, ← exp_add, nsq]; congr 1; field_simp; ring
lemma i3 (f g h : ℝ → ℝ) : ∫ x : Space, f (x 0) * g (x 1) * h (x 2) = (∫ x, f x) * (∫ x, g x) * ∫ x, h x := by
  simpa [Fin.prod_univ_three] using HermiteGaussian.integral_prod_coord ![f,g,h]
lemma gs3 (p P x) : gs p P x = exp (-p*x 0^2) * exp (-p*x 1^2) * exp (-p*(x 2-P)^2) := by
  simp only [gs, nsq, ← exp_add]; congr 1; /-> ⊢ -p * (x.ofLp 0 ^ 2 + x.ofLp 1 ^ 2 + (x.ofLp 2 - P) ^ 2) = -p * x.ofLp 0 ^ 2 + -p * x.ofLp 1 ^ 2 + -p * (x.ofLp 2 - P) ^ 2 -/ ring
lemma mono3 {p u : ℝ} (h : 0 < p) (hu : 1/(2*p) = u^2) (P : ℝ) (i j k : ℕ) :
    ∫ x : Space, x 0^i * x 1^j * (x 2-P)^k * gs p P x = df i * df j * (u^(i+j) * (df k * u^k * √(π/p)^3)) := by
  have := i3 (fun x => (x-0)^i * exp (-p*(x-0)^2)) (fun x => (x-0)^j * exp (-p*(x-0)^2)) (fun x => (x-P)^k * exp (-p*(x-P)^2))
  --> this : ∫ (x : Space), (x.ofLp 0 - 0) ^ i * rexp (-p * (x.ofLp 0 - 0) ^ 2) * ((x.ofLp 1 - 0) ^ j * rexp (-p * (x.ofLp 1 - 0) ^ 2)) * ((x.ofLp 2 - P) ^ k * rexp (-p * (x.ofLp 2 - P) ^ 2)) = ((∫ (x : ℝ), (x - 0) ^ i * rexp (-p * (x - 0) ^ 2)) * ∫ (x : ℝ), (x - 0) ^ j * rexp (-p * (x - 0) ^ 2)) * ∫ (x : ℝ), (x - P) ^ k * rexp (-p * (x - P) ^ 2)
  simp only [momu h hu] at this
  --> this : … = df i * u ^ i * √(π / p) * (df j * u ^ j * √(π / p)) * (df k * u ^ k * √(π / p))
  refine Eq.trans ?_ (this.trans (by ring))
  --> ⊢ … = ∫ (x : Space), (x.ofLp 0 - 0) ^ i * rexp (-p * (x.ofLp 0 - 0) ^ 2) * ((x.ofLp 1 - 0) ^ j * rexp (-p * (x.ofLp 1 - 0) ^ 2)) * ((x.ofLp 2 - P) ^ k * rexp (-p * (x.ofLp 2 - P) ^ 2))
  congr 1; ext x; simp only [gs3, sub_zero]; /-> x : Space  ⊢ … * (rexp (-p * x.ofLp 0 ^ 2) * rexp (-p * x.ofLp 1 ^ 2) * rexp (-p * (x.ofLp 2 - P) ^ 2)) = x.ofLp 0 ^ i * rexp (-p * x.ofLp 0 ^ 2) * (x.ofLp 1 ^ j * rexp (-p * x.ofLp 1 ^ 2)) * … -/ ring
local notation "mt" => Numerics.mt
lemma ang1 (F : Ang.Facts) {t t' : ℕ} (ht : t < 9) (ht' : t' < 9) {p : ℝ} (h : 0 < p) (P : ℝ) {n : ℕ} (hn : n < 3) (j : ℕ) :
    ∫ x : Space, hp t x * hp t' x * (x 0^2+x 1^2)^n * ((x 2-P)^j * gs p P x) =
    (if t = t' then 1 else 0) * gbase (mt t) p * (∏ i ∈ range n, 2*((mt t : ℝ)+1+i)) * (1/(2*p))^n * (df j * (1/(2*p))^(j/2)) := by
  obtain ⟨u, hu⟩ : ∃ u : ℝ, 1/(2*p) = u^2 := ⟨_, (sq_sqrt (by positivity)).symm⟩
  have g := gs_t h P
  --> g : Trial (gs p P)
  have e (x : Space) : hp t x * hp t' x * (x 0^2+x 1^2)^n * ((x 2-P)^j * gs p P x) = ∑ k ∈ range (mt t+1), hco t k * ∑ l ∈ range (mt t'+1), hco t' l * ∑ e ∈ range (n+1), (n.choose e : ℝ) * (x 0^(mt t-k+(mt t'-l)+2*e) * x 1^(k+l+2*(n-e)) * (x 2-P)^j * gs p P x) := by
    simp only [hp, add_pow, mul_assoc, sum_mul]; simp only [mul_sum]
    scong k _; scong l _; scong e _; /-> k : ℕ;  hj✝² : k < mt t + 1;  l : ℕ;  hj✝¹ : l < mt t' + 1;  e : ℕ;  hj✝ : e < n + 1  ⊢ hco t k * (x.ofLp 0 ^ (mt t - k) * (x.ofLp 1 ^ k * (hco t' l * (x.ofLp 0 ^ (mt t' - l) * (x.ofLp 1 ^ l * ((x.ofLp 0 ^ 2) ^ e * ((x.ofLp 1 ^ 2) ^ (n - e) * (↑(n.choose e) * ((x.ofLp 2 - P) ^ j * gs p P x))))))))) = hco t k * (hco t' l * (↑(n.choose e) * (… * (x.ofLp 1 ^ (k + l + 2 * (n - e)) * ((x.ofLp 2 - P) ^ j * gs p P x))))) -/ ring
  simp only [e]; isplit
  --> ⊢ ∑ x ∈ range (mt t + 1), hco t x * ∑ x_1 ∈ range (mt t' + 1), hco t' x_1 * ∑ x_2 ∈ range (n + 1), ↑(n.choose x_2) * ∫ (a : Space), a.ofLp 0 ^ (mt t - x + (mt t' - x_1) + 2 * x_2) * a.ofLp 1 ^ (x + x_1 + 2 * (n - x_2)) * (a.ofLp 2 - P) ^ j * gs p P a = …
  simp only [mono3 h hu]
  --> ⊢ ∑ x ∈ range (mt t + 1), hco t x * ∑ x_1 ∈ range (mt t' + 1), hco t' x_1 * ∑ x_2 ∈ range (n + 1), ↑(n.choose x_2) * (df … * df (x + x_1 + 2 * (n - x_2)) * (u ^ (mt t - x + (mt t' - x_1) + 2 * x_2 + (x + x_1 + 2 * (n - x_2))) * (df j * u ^ j * √(π / p) ^ 3))) = …
  have := congrArg (· * (u^(mt t+mt t'+2*n) * (df j * u^j * √(π/p)^3))) (F.1 t ht t' ht' n hn)
  --> this : (∑ k ∈ range (mt t + 1), hco t k * ∑ l ∈ range (mt t' + 1), hco t' l * ∑ e ∈ range (n + 1), ↑(n.choose e) * (df (mt t - k + (mt t' - l) + 2 * e) * df (k + l + 2 * (n - e)))) * (u ^ (mt t + mt t' + 2 * n) * (df j * u ^ j * √(π / p) ^ 3)) = (if t = t' then nrm (mt t) * ∏ i ∈ range n, 2 * (↑(mt t) + 1 + ↑i) else 0) * (u ^ (mt t + mt t' + 2 * n) * (df j * u ^ j * √(π / p) ^ 3))
  refine Eq.trans ?_ (this.trans ?_)
  --> ⊢ … = (∑ k ∈ range (mt t + 1), hco t k * ∑ l ∈ range (mt t' + 1), hco t' l * ∑ e ∈ range (n + 1), ↑(n.choose e) * (df (mt t - k + (mt t' - l) + 2 * e) * df (k + l + 2 * (n - e)))) * (u ^ (mt t + mt t' + 2 * n) * (df j * u ^ j * √(π / p) ^ 3))
  · simp only [mul_sum, sum_mul]; scong k _; scong l _; scong e _
    --> k : ℕ;  hj✝² : k < mt t + 1;  l : ℕ;  hj✝¹ : l < mt t' + 1;  e : ℕ;  hj✝ : e < n + 1
    --> ⊢ hco t k * (hco t' l * (↑(n.choose e) * (df (mt t - k + (mt t' - l) + 2 * e) * df (k + l + 2 * (n - e)) * (u ^ (mt t - k + (mt t' - l) + 2 * e + (k + l + 2 * (n - e))) * (df j * u ^ j * √(π / p) ^ 3))))) = hco t k * (hco t' l * (↑(n.choose e) * …)) * …
    rw [show mt t-k+(mt t'-l)+2*e+(k+l+2*(n-e)) = mt t+mt t'+2*n by omega]; /-> ⊢ hco t k * (hco t' l * (↑(n.choose e) * (… * …))) = hco t k * (hco t' l * (↑(n.choose e) * (df (mt t - k + (mt t' - l) + 2 * e) * df (k + l + 2 * (n - e))))) * (u ^ (mt t + mt t' + 2 * n) * (df j * u ^ j * √(π / p) ^ 3)) -/ ring
  --> ⊢ (if t = t' then nrm (mt t) * … else 0) * (u ^ (mt t + mt t' + 2 * n) * (df j * u ^ j * √(π / p) ^ 3)) = ((if t = t' then 1 else 0) * gbase (mt t) p * ∏ i ∈ range n, 2 * (↑(mt t) + 1 + ↑i)) * (1 / (2 * p)) ^ n * (df j * (1 / (2 * p)) ^ (j / 2))
  · simp only [gbase, hu, dfpow]; split_ifs with q
    --> q : t = t'
    --> ⊢ (nrm (mt t) * …) * … = (1 * (nrm (mt t) * (u ^ 2) ^ mt t * √(π / p) ^ 3) * …) * (u ^ 2) ^ n * (df j * u ^ j)
    · subst q; ring
    --> q : ¬t = t'
    --> ⊢ 0 * … = (0 * (nrm (mt t) * (u ^ 2) ^ mt t * √(π / p) ^ 3) * …) * (u ^ 2) ^ n * (df j * u ^ j)
    · simp
lemma master (F : Ang.Facts) {t t' : ℕ} (ht : t < 9) (ht' : t' < 9) (a b z c d w : ℝ) {p : ℝ} (h : 0 < p) (P : ℝ) :
    ∫ x : Space, hp t x * hp t' x * ((a+b*‖x-ax z‖^2) * (c+d*‖x-ax w‖^2)) * gs p P x = (if t = t' then 1 else 0) * gmst (mt t) a b z c d w p P := by
  have g := gs_t h P
  --> g : Trial (gs p P)
  let N : Fin 4 → ℕ := ![0,0,0,1]
  let J : Fin 4 → ℕ := ![0,1,2,0]
  have e (x : Space) : hp t x * hp t' x * ((a+b*‖x-ax z‖^2) * (c+d*‖x-ax w‖^2)) * gs p P x = ∑ i, ∑ j, (![a+b*(P-z)^2,2*b*(P-z),b,b] i * ![c+d*(P-w)^2,2*d*(P-w),d,d] j) * (hp t x * hp t' x * (x 0^2+x 1^2)^(N i+N j) * ((x 2-P)^(J i+J j) * gs p P x)) := by
    simp [Fin.sum_univ_four, N, J, nsq]; ring
  have hn : ∀ i j, N i+N j < 3 := by decide
  simp only [e]; isplit
  --> ⊢ ∑ x, ∑ x_1, ![a + b * (P - z) ^ 2, 2 * b * (P - z), b, b] x * ![c + d * (P - w) ^ 2, 2 * d * (P - w), d, d] x_1 * ∫ (a : Space), hp t a * hp t' a * (a.ofLp 0 ^ 2 + a.ofLp 1 ^ 2) ^ (N x + N x_1) * ((a.ofLp 2 - P) ^ (J x + J x_1) * gs p P a) = …
  simp only [ang1 F ht ht' h P (hn _ _), gmst]
  generalize (if t = t' then (1:ℝ) else 0) = q
  --> q : ℝ  ⊢ (long)
  generalize 1/(2*p) = v
  --> v : ℝ
  --> ⊢ ∑ x, ∑ x_1, … * ((q * gbase (mt t) p * ∏ i ∈ range (N x + N x_1), 2 * (↑(mt t) + 1 + ↑i)) * v ^ (N x + N x_1) * (df (J x + J x_1) * v ^ ((J x + J x_1) / 2))) = q * (gbase (mt t) p * ((a + b * ((2 * ↑(mt t) + 3) * v + (P - z) ^ 2)) * (c + d * ((2 * ↑(mt t) + 3) * v + (P - w) ^ 2)) + b * d * (2 * (2 * ↑(mt t) + 3) * v ^ 2 + 4 * v * (P - z) * (P - w))))
  simp [Fin.sum_univ_four, N, J, df0, df1, df2, prod_range_succ]; ring
def chi (t : ℕ) (a z : ℝ) (x : Space) := hp t x * gs a z x
lemma chi_t (t) {a : ℝ} (h : 0 < a) (z) : Trial (chi t a z) := by have := gs_t h z; unfold chi; /-> this : Trial (gs a z)  ⊢ Trial fun x => hp t x * gs a z x -/ fun_prop
lemma chi_gto (t a z) : chi t a z = fun x => ∑ k ∈ range (mt t+1), hco t k * gto a (ax z) ![mt t-k,k,0] x := by
  ext x; /-> x : Space  ⊢ chi t a z x = ∑ k ∈ range (mt t + 1), hco t k * gto a (ax z) ![mt t - k, k, 0] x -/ simp [chi, hp, gs, gto, sum_mul, Fin.prod_univ_three, ax, mul_assoc]
lemma lap_chi {t} (ht : t < 9) (a z x) : lap (chi t a z) x = (4*a^2*‖x-ax z‖^2 - 2*a*(2*mt t+3)) * chi t a z x := by
  have e (n) (c : ℕ → ℝ) (l : ℕ → Fin 3 → ℕ) : lap (fun x => ∑ k ∈ range n, c k * gto a (ax z) (l k) x) x = ∑ k ∈ range n, c k * lap (gto a (ax z) (l k)) x := by
    have d (l) : Differentiable ℝ (gto a (ax z) l) := by unfold gto; simp only [nsq]; /-> ⊢ Differentiable ℝ fun x => (∏ x_1, (x.ofLp x_1 - (ax z).ofLp x_1) ^ l x_1) * rexp (-a * (x.ofLp 0 ^ 2 + x.ofLp 1 ^ 2 + (x.ofLp 2 - z) ^ 2)) -/ fun_prop
    have d2 (l k) : Differentiable ℝ (pd (unit k) (gto a (ax z) l)) := by rw [pd_gto]; /-> ⊢ Differentiable ℝ fun x => ↑(l k) * gto a (ax z) (Function.update l k (l k - 1)) x - 2 * a * gto a (ax z) (Function.update l k (l k + 1)) x -/ fun_prop
    have q (v) : pd v (fun x => ∑ k ∈ range n, c k * gto a (ax z) (l k) x) = fun x => ∑ k ∈ range n, c k * pd v (gto a (ax z) (l k)) x := by
      ext x; /-> ⊢ pd v (fun x => ∑ k ∈ range n, c k * gto a (ax z) (l k) x) x = ∑ k ∈ range n, c k * pd v (gto a (ax z) (l k)) x -/ simp (disch := fun_prop) only [pd_sum, pd_const_mul]
    simp only [lap, q, mul_sum]; rw [sum_comm]; refine sum_congr rfl fun k _ => ?_
    --> k : Fin 3;  x✝ : k ∈ univ
    --> ⊢ pd (unit k) (fun x => ∑ k_1 ∈ range n, c k_1 * pd (unit k) (gto a (ax z) (l k_1)) x) x = ∑ x_1 ∈ range n, c x_1 * pd (unit k) (pd (unit k) (gto a (ax z) (l x_1))) x
    rw [pd_sum]; simp only [pd_const_mul]; /-> ⊢ ∀ i ∈ range n, DifferentiableAt ℝ (fun x => c i * pd (unit k) (gto a (ax z) (l i)) x) x -/ exact fun i _ => (d2 _ _ x).const_mul _
  rw [chi_gto, e]; simp only [lap_gto, gto]
  generalize exp (-a*‖x-ax z‖^2) = E
  --> E : ℝ  ⊢ (long)
  rw [nsq]
  interval_cases t <;> simp [Numerics.mt, sum_range_succ, hco, Nat.choose, Fin.sum_univ_three, Fin.prod_univ_three, ax] <;> ring

lemma wick_id {a b : ℕ} (ha : a < 7) (hb : b < 7) (r : ℝ) :
    ∑ j ∈ range (b+1), (b.choose j : ℝ) * r^j * (df (b-j) * (1-r^2)^((b-j)/2)) * df (a+j) = ∑ j ∈ range 7, wick a b j * r^j := by
  interval_cases a <;> interval_cases b <;> simp [sum_range_succ, wick, Nat.choose, Nat.factorial, df0, df1, df2] <;> ring
lemma two1 {p q k u w r D : ℝ} (h : 0 < p) (hq : 0 < q) (hk : 0 ≤ k) (hD : D = p*q+k*(p+q))
    (hu : u^2 = (q+k)/(2*D)) (hw : w^2 = (p+k)/(2*D)) (hr : r*u*w = k/(2*D)) {a b : ℕ} (ha : a < 7) (hb : b < 7) :
    ∫ x : ℝ, ∫ y : ℝ, x^a * y^b * exp (-p*x^2-q*y^2-k*(x-y)^2) = π/√D * (u^a*w^b) * ∑ j ∈ range 7, wick a b j * r^j := by
  have D0 : 0 < D := by rw [hD]; /-> ⊢ 0 < p * q + k * (p + q) -/ positivity
  have s0 : 0 < q+k := by positivity
  have p0 : 0 < D/(q+k) := by positivity
  have u0 : u ≠ 0 := by rintro rfl; have : 0 < (q+k)/(2*D) := (by positivity); /-> hu : 0 ^ 2 = (q + k) / (2 * D);  hr : r * 0 * w = k / (2 * D)  ⊢ False -/ linarith
  have l : k/(q+k)*u = r*w := by
    apply mul_right_cancel₀ u0; rw [mul_assoc, ← sq, hu, mul_right_comm, hr]; /-> ⊢ k / (q + k) * ((q + k) / (2 * D)) = k / (2 * D) -/ field_simp
  have v : 1/(2*(q+k)) = w^2*(1-r^2) := by
    rw [show w^2*(1-r^2) = w^2-(r*w)^2 by ring, ← l, mul_pow, hu, hw]; field_simp; rw [hD]; /-> ⊢ p * q + k * (p + q) = (q + k) * (p + k) - k ^ 2 -/ ring
  have e (x : ℝ) : ∫ y : ℝ, x^a * y^b * exp (-p*x^2-q*y^2-k*(x-y)^2) = ∑ j ∈ range (b+1), (b.choose j * (k/(q+k))^j * (∫ y : ℝ, y^(b-j) * exp (-(q+k)*y^2))) * (x^(a+j) * exp (-(D/(q+k))*x^2)) := by
    simp only [← integral_const_mul, ← integral_mul_const]
    --> ⊢ … = ∑ x_1 ∈ range (b + 1), ∫ (a_1 : ℝ), ↑(b.choose x_1) * (k / (q + k)) ^ x_1 * (a_1 ^ (b - x_1) * rexp (-(q + k) * a_1 ^ 2)) * (x ^ (a + x_1) * rexp (-(D / (q + k)) * x ^ 2))
    rw [← integral_finsetSum _ fun j _ => ((imom s0 _).const_mul _).mul_const _, ← integral_add_left_eq_self _ (k/(q+k)*x)]
    --> ⊢ ∫ (x_1 : ℝ), x ^ a * (k / (q + k) * x + x_1) ^ b * rexp (-p * x ^ 2 - q * (k / (q + k) * x + x_1) ^ 2 - k * (x - (k / (q + k) * x + x_1)) ^ 2) ∂volume = ∫ (a_1 : ℝ), ∑ i ∈ range (b + 1), ↑(b.choose i) * (k / (q + k)) ^ i * (a_1 ^ (b - i) * rexp (-(q + k) * a_1 ^ 2)) * (x ^ (a + i) * rexp (-(D / (q + k)) * x ^ 2))
    congr 1; ext y
    --> y : ℝ
    --> ⊢ x ^ a * (k / (q + k) * x + y) ^ b * rexp (-p * x ^ 2 - q * (k / (q + k) * x + y) ^ 2 - k * (x - (k / (q + k) * x + y)) ^ 2) = ∑ i ∈ range (b + 1), ↑(b.choose i) * (k / (q + k)) ^ i * (y ^ (b - i) * rexp (-(q + k) * y ^ 2)) * …
    rw [show -p*x^2-q*(k/(q+k)*x+y)^2-k*(x-(k/(q+k)*x+y))^2 = -(q+k)*y^2 + -(D/(q+k))*x^2 by rw [hD]; field_simp; ring, exp_add, add_pow, mul_sum, sum_mul]
    --> ⊢ ∑ i ∈ range (b + 1), x ^ a * ((k / (q + k) * x) ^ i * y ^ (b - i) * ↑(b.choose i)) * (rexp (-(q + k) * y ^ 2) * rexp (-(D / (q + k)) * x ^ 2)) = …
    scong j _; rw [mul_pow]; /-> j : ℕ;  hj✝ : j < b + 1  ⊢ x ^ a * ((k / (q + k)) ^ j * x ^ j * y ^ (b - j) * ↑(b.choose j)) * … = ↑(b.choose j) * (k / (q + k)) ^ j * (y ^ (b - j) * rexp (-(q + k) * y ^ 2)) * (x ^ (a + j) * rexp (-(D / (q + k)) * x ^ 2)) -/ ring
  simp only [e]
  --> ⊢ ∫ (x : ℝ), ∑ j ∈ range (b + 1), (↑(b.choose j) * (k / (q + k)) ^ j * ∫ (y : ℝ), y ^ (b - j) * rexp (-(q + k) * y ^ 2)) * (x ^ (a + j) * rexp (-(D / (q + k)) * x ^ 2)) = …
  rw [integral_finsetSum _ fun j _ => (imom p0 _).const_mul _, ← wick_id ha hb, mul_sum]
  --> ⊢ ∑ i ∈ range (b + 1), ∫ (a_1 : ℝ), (↑(b.choose i) * (k / (q + k)) ^ i * ∫ (y : ℝ), y ^ (b - i) * rexp (-(q + k) * y ^ 2)) * (a_1 ^ (a + i) * rexp (-(D / (q + k)) * a_1 ^ 2)) = ∑ i ∈ range (b + 1), π / √D * (u ^ a * w ^ b) * (↑(b.choose i) * r ^ i * (df (b - i) * (1 - r ^ 2) ^ ((b - i) / 2)) * df (a + i))
  scong j hj
  --> j : ℕ;  hj : j < b + 1
  --> ⊢ ∫ (a_1 : ℝ), (↑(b.choose j) * (k / (q + k)) ^ j * ∫ (y : ℝ), y ^ (b - j) * rexp (-(q + k) * y ^ 2)) * (a_1 ^ (a + j) * rexp (-(D / (q + k)) * a_1 ^ 2)) = π / √D * (u ^ a * w ^ b) * (↑(b.choose j) * r ^ j * (df (b - j) * (1 - r ^ 2) ^ ((b - j) / 2)) * df (a + j))
  have n : π/√D = √(π/(q+k)) * √(π/(D/(q+k))) := by
    rw [← sqrt_mul (by positivity), show π/(q+k)*(π/(D/(q+k))) = π^2/D by field_simp, sqrt_div (by positivity), sqrt_sq pi_pos.le]
  rw [integral_const_mul, mom s0, mom p0, show 1/(2*(D/(q+k))) = u^2 by rw [hu]; field_simp, v, mul_pow, ← mul_assoc (df _), dfpow, dfpow, n, show w^b = w^j*w^(b-j) by rw [← pow_add]; congr 1; omega, eq_div_of_mul_eq u0 l, div_pow, mul_pow, pow_add]
  --> ⊢ ↑(b.choose j) * (r ^ j * w ^ j / u ^ j) * (df (b - j) * w ^ (b - j) * (1 - r ^ 2) ^ ((b - j) / 2) * √(π / (q + k))) * (df (a + j) * (u ^ a * u ^ j) * √(π / (D / (q + k)))) = √(π / (q + k)) * √(π / (D / (q + k))) * (u ^ a * (w ^ j * w ^ (b - j))) * …
  field_simp
def II (K ρ σ : Space → ℝ) := ∫ z : Config 2, K (z 0 - z 1) * (ρ (z 0) * σ (z 1))
lemma II_eq {K ρ σ} (hK : Slow K) (h : Rapid ρ) (g : Rapid σ) : II K ρ σ = ∫ x, ∫ y, ρ x * σ y * K (x-y) := by
  rw [II, (integral_two_particles (by have := hK.weight; fun_prop)).1]; /-> ⊢ ∫ (y : Space) (z : Space), K (![y, z] 0 - ![y, z] 1) * (ρ (![y, z] 0) * σ (![y, z] 1)) = … -/ simp [mul_comm]
lemma II_l {K σ} {ρ : ℕ → Space → ℝ} (hK : Slow K) (h : ∀ i, Rapid (ρ i)) (g : Rapid σ) (n) (c : ℕ → ℝ) :
    II K (fun x => ∑ i ∈ range n, c i * ρ i x) σ = ∑ i ∈ range n, c i * II K (ρ i) σ := by
  have := hK.weight
  --> this : Weight K
  simp only [II, sum_mul, mul_sum, mul_assoc, mul_left_comm (K _) (c _)]; /-> ⊢ ∫ (z : Config 2), ∑ x ∈ range n, c x * (K (z 0 - z 1) * (ρ x (z 0) * σ (z 1))) = ∑ i ∈ range n, c i * ∫ (z : Config 2), K (z 0 - z 1) * (ρ i (z 0) * σ (z 1)) -/ isplit
lemma II_r {K σ} {ρ : ℕ → Space → ℝ} (hK : Slow K) (h : ∀ i, Rapid (ρ i)) (g : Rapid σ) (n) (c : ℕ → ℝ) :
    II K σ (fun x => ∑ i ∈ range n, c i * ρ i x) = ∑ i ∈ range n, c i * II K σ (ρ i) := by
  have := hK.weight
  --> this : Weight K
  simp only [II, mul_sum, mul_left_comm _ (c _)]; /-> ⊢ ∫ (z : Config 2), ∑ x ∈ range n, c x * (K (z 0 - z 1) * (σ (z 0) * ρ x (z 1))) = ∑ i ∈ range n, c i * ∫ (z : Config 2), K (z 0 - z 1) * (σ (z 0) * ρ i (z 1)) -/ isplit
lemma II_4 {K} {a b c d : ℕ → Space → ℝ} (hK : Slow K) (ha : ∀ i, Slow (a i)) (hb : ∀ i, Rapid (b i)) (hc : ∀ i, Slow (c i)) (hd : ∀ i, Rapid (d i)) (n m o r) (A B C D : ℕ → ℝ) :
    II K (fun x => (∑ i ∈ range n, A i * a i x) * ∑ i ∈ range m, B i * b i x) (fun x => (∑ i ∈ range o, C i * c i x) * ∑ i ∈ range r, D i * d i x) =
    ∑ i ∈ range n, A i * ∑ j ∈ range m, B j * ∑ k ∈ range o, C k * ∑ l ∈ range r, D l * II K (fun x => a i x * b j x) (fun x => c k x * d l x) := by
  have e (n m) (A B a b : ℕ → ℝ) : (∑ i ∈ range n, A i * a i) * ∑ i ∈ range m, B i * b i = ∑ i ∈ range n, A i * ∑ j ∈ range m, B j * (a i * b j) := by
    rw [sum_mul]; simp only [mul_sum]; scong i _; scong j _; /-> i : ℕ;  hj✝¹ : i < n;  j : ℕ;  hj✝ : j < m  ⊢ A i * a i * (B j * b j) = A i * (B j * (a i * b j)) -/ ring
  simp only [e]
  --> ⊢ (II K (fun x => ∑ i ∈ range n, A i * ∑ j ∈ range m, B j * (a i x * b j x)) fun x => ∑ i ∈ range o, C i * ∑ j ∈ range r, D j * (c i x * d j x)) = …
  rw [II_l hK (by fun_prop) (by fun_prop)]; scong i _; congr 1
  --> i : ℕ;  hj✝ : i < n  ⊢ (II K (fun x => …) …) = …
  rw [II_l hK (by fun_prop) (by fun_prop)]; scong i _; congr 1
  --> hj✝¹ : i✝ < n;  hj✝ : i < m
  --> ⊢ (II K (fun x => a i✝ x * b i x) …) = ∑ k ∈ range o, C k * ∑ l ∈ range r, D l * II K (fun x => a i✝ x * b i x) fun x => c k x * d l x
  rw [II_r hK (by fun_prop) (by fun_prop)]; scong i _; congr 1
  --> hj✝² : i✝¹ < n;  hj✝¹ : i✝ < m;  hj✝ : i < o
  --> ⊢ (II K (fun x => a i✝¹ x * b i✝ x) fun x => …) = ∑ l ∈ range r, D l * II K (fun x => a i✝¹ x * b i✝ x) fun x => c i x * d l x
  rw [II_r hK (by fun_prop) (by fun_prop)]
lemma i33 (f g h : ℝ → ℝ → ℝ) : ∫ x : Space, ∫ y : Space, f (x 0) (y 0) * g (x 1) (y 1) * h (x 2) (y 2) = (∫ x, ∫ y, f x y) * (∫ x, ∫ y, g x y) * ∫ x, ∫ y, h x y := by
  simp only [i3]; /-> ⊢ ∫ (x : Space), ((∫ (x_1 : ℝ), f (x.ofLp 0) x_1) * ∫ (x_1 : ℝ), g (x.ofLp 1) x_1) * ∫ (x_1 : ℝ), h (x.ofLp 2) x_1 = … -/ exact i3 (fun x => ∫ y, f x y) (fun x => ∫ y, g x y) (fun x => ∫ y, h x y)
lemma two3 {p q k u w r D : ℝ} (h : 0 < p) (hq : 0 < q) (hk : 0 ≤ k) (hD : D = p*q+k*(p+q))
    (hu : u^2 = (q+k)/(2*D)) (hw : w^2 = (p+k)/(2*D)) (hr : r*u*w = k/(2*D)) (P Q) {a b c d : ℕ} (ha : a < 7) (hb : b < 7) (hc : c < 7) (hd : d < 7) :
    II (gs k 0) (fun x => x 0^a * x 1^c * gs p P x) (fun x => x 0^b * x 1^d * gs q Q x) = ∑ e ∈ range 13, wick2 a b c d e * (r^e * (u^(a+c) * w^(b+d) * ((π/√D)^3 * exp (-(p*q)*(P-Q)^2*k/D)))) := by
  have D0 : 0 < D := by rw [hD]; positivity
  have := gs_t h P; have := gs_t hq Q
  --> this✝ : Trial (gs p P);  this : Trial (gs q Q)
  have z : ∫ x : ℝ, ∫ y : ℝ, exp (-p*(x-P)^2-q*(y-Q)^2-k*(x-y)^2) = π/√D * exp (-(p*q)*(P-Q)^2*k/D) := by
    have := two1 h hq hk hD hu hw hr (a := 0) (b := 0) (by simp) (by simp)
    --> this : ∫ (x : ℝ) (y : ℝ), x ^ 0 * y ^ 0 * rexp (-p * x ^ 2 - q * y ^ 2 - k * (x - y) ^ 2) = π / √D * (u ^ 0 * w ^ 0) * ∑ j ∈ range 7, wick 0 0 j * r ^ j
    simp only [pow_zero, one_mul, mul_one, show ∑ j ∈ range 7, wick 0 0 j * r^j = 1 by simp [sum_range_succ, wick, df0]] at this
    --> this : ∫ (x : ℝ) (y : ℝ), rexp (-p * x ^ 2 - q * y ^ 2 - k * (x - y) ^ 2) = π / √D
    rw [← this, ← integral_mul_const, ← integral_add_left_eq_self _ (P-q*k/D*(P-Q))]; congr 1; ext x
    --> x : ℝ
    --> ⊢ ∫ (y : ℝ), rexp (-p * (P - q * k / D * (P - Q) + x - P) ^ 2 - q * (y - Q) ^ 2 - k * (P - q * k / D * (P - Q) + x - y) ^ 2) = (∫ (y : ℝ), rexp (-p * x ^ 2 - q * y ^ 2 - k * (x - y) ^ 2)) * …
    rw [← integral_mul_const, ← integral_add_left_eq_self _ (Q+p*k/D*(P-Q))]; congr 1; ext y
    --> y : ℝ
    --> ⊢ rexp (… - q * (Q + p * k / D * (P - Q) + y - Q) ^ 2 - k * (P - q * k / D * (P - Q) + x - (Q + p * k / D * (P - Q) + y)) ^ 2) = … * …
    rw [← exp_add]; congr 1; field_simp; rw [hD]; ring
  have e := i33 (fun x y => x^a * y^b * exp (-p*x^2-q*y^2-k*(x-y)^2)) (fun x y => x^c * y^d * exp (-p*x^2-q*y^2-k*(x-y)^2)) (fun x y => exp (-p*(x-P)^2-q*(y-Q)^2-k*(x-y)^2))
  rw [z, two1 h hq hk hD hu hw hr ha hb, two1 h hq hk hD hu hw hr hc hd] at e
  rw [II_eq (gs_s hk 0) (by fun_prop) (by fun_prop)]
  --> ⊢ ∫ (x : Space) (y : Space), … * (y.ofLp 0 ^ b * y.ofLp 1 ^ d * gs q Q y) * gs k 0 (x - y) = …
  refine Eq.trans ?_ (e.trans ?_)
  --> ⊢ … = ∫ (x : Space) (y : Space), x.ofLp 0 ^ a * y.ofLp 0 ^ b * rexp (-p * x.ofLp 0 ^ 2 - q * y.ofLp 0 ^ 2 - k * (x.ofLp 0 - y.ofLp 0) ^ 2) * (x.ofLp 1 ^ c * y.ofLp 1 ^ d * rexp (-p * x.ofLp 1 ^ 2 - q * y.ofLp 1 ^ 2 - k * (x.ofLp 1 - y.ofLp 1) ^ 2)) * rexp (-p * (x.ofLp 2 - P) ^ 2 - q * (y.ofLp 2 - Q) ^ 2 - k * (x.ofLp 2 - y.ofLp 2) ^ 2)
  · congr 1; ext x; congr 1; ext y
    --> x y : Space
    --> ⊢ x.ofLp 0 ^ a * x.ofLp 1 ^ c * gs p P x * (y.ofLp 0 ^ b * y.ofLp 1 ^ d * gs q Q y) * gs k 0 (x - y) = x.ofLp 0 ^ a * y.ofLp 0 ^ b * rexp (-p * x.ofLp 0 ^ 2 - q * y.ofLp 0 ^ 2 - k * (x.ofLp 0 - y.ofLp 0) ^ 2) * (x.ofLp 1 ^ c * y.ofLp 1 ^ d * rexp (-p * x.ofLp 1 ^ 2 - q * y.ofLp 1 ^ 2 - k * (x.ofLp 1 - y.ofLp 1) ^ 2)) * rexp (-p * (x.ofLp 2 - P) ^ 2 - q * (y.ofLp 2 - Q) ^ 2 - k * (x.ofLp 2 - y.ofLp 2) ^ 2)
    simp only [gs3, PiLp.sub_apply, sub_zero, exp_sub, neg_mul, exp_neg]; ring
  --> ⊢ (π / √D * (u ^ a * w ^ b) * ∑ j ∈ range 7, wick a b j * r ^ j) * (π / √D * (u ^ c * w ^ d) * ∑ j ∈ range 7, wick c d j * r ^ j) * (π / √D * …) = ∑ e ∈ range 13, wick2 a b c d e * (r ^ e * (u ^ (a + c) * w ^ (b + d) * ((π / √D) ^ 3 * rexp (-(p * q) * (P - Q) ^ 2 * k / D))))
  · have : ∑ e ∈ range 13, wick2 a b c d e * r^e = (∑ j ∈ range 7, wick a b j * r^j) * ∑ j ∈ range 7, wick c d j * r^j := by
      simp only [wick2, sum_mul]; rw [sum_comm]; scong i _; rw [sum_comm, mul_sum]; scong j _
      --> i : ℕ;  hj✝¹ : i < 7;  j : ℕ;  hj✝ : j < 7
      --> ⊢ ∑ x ∈ range 13, (if i + j = x then wick a b i * wick c d j else 0) * r ^ x = wick a b i * r ^ i * (wick c d j * r ^ j)
      simp [show i+j < 13 by omega]; /-> ⊢ wick a b i * wick c d j * r ^ (i + j) = wick a b i * r ^ i * (wick c d j * r ^ j) -/ ring
    simp only [← mul_assoc (wick2 _ _ _ _ _)]; rw [← sum_mul, this]; /-> ⊢ … = ((∑ j ∈ range 7, wick a b j * r ^ j) * ∑ j ∈ range 7, wick c d j * r ^ j) * … -/ ring
def rtwo (d e b : ℕ) (p P q Q k : ℝ) := π^3 / 2^((d-b)/2+(e-b)/2+b) * gtwo ((d-b)/2) ((e-b)/2) b p q (p*q) (p+q) (-(p*q)*(P-Q)^2) k
lemma gtwo_eq (i j b p q m n x k) : gtwo i j b p q m n x k = (q+k)^i*(p+k)^j*k^b*exp (x*k/(m+k*n))/((m+k*n)^(i+j+b+1)*√(m+k*n)) := by
  unfold gtwo; /-> ⊢ (have D := m + k * n; ((if i = 0 then 1 else (q + k) ^ i) * if j = 0 then 1 else (p + k) ^ j) * k ^ b * rexp (x * k / D) / (D ^ (i + j + b + 1) * √D)) = … -/ split_ifs <;> simp [*]
lemma push4 (A B C D f : ℕ → ℝ) (a b c d n) (X : ℕ → ℕ → ℕ → ℕ → ℕ → ℝ) :
    ∑ e ∈ range n, (∑ i ∈ range a, A i * ∑ j ∈ range b, B j * ∑ k ∈ range c, C k * ∑ l ∈ range d, D l * X i j k l e) * f e = ∑ i ∈ range a, A i * ∑ j ∈ range b, B j * ∑ k ∈ range c, C k * ∑ l ∈ range d, D l * ∑ e ∈ range n, X i j k l e * f e := by
  simp only [sum_mul, mul_sum, mul_assoc]
  --> ⊢ ∑ x ∈ range n, ∑ x_1 ∈ range a, ∑ x_2 ∈ range b, ∑ x_3 ∈ range c, ∑ x_4 ∈ range d, A x_1 * (B x_2 * (C x_3 * (D x_4 * (X x_1 x_2 x_3 x_4 x * f x)))) = ∑ x ∈ range a, ∑ x_1 ∈ range b, ∑ x_2 ∈ range c, ∑ x_3 ∈ range d, ∑ i ∈ range n, A x * (B x_1 * (C x_2 * (D x_3 * (X x x_1 x_2 x_3 i * f i))))
  iterate 4 (rw [sum_comm]; try refine sum_congr rfl fun _ _ => ?_)
lemma ang2 (F : Ang.Facts) {t t' v v' : ℕ} (h1 : t < 7) (h2 : t' < 7) (h3 : v < 7) (h4 : v' < 7) {p q k : ℝ} (h : 0 < p) (hq : 0 < q) (hk : 0 ≤ k) (P Q) :
    II (gs k 0) (fun x => hp t x * (hp t' x * gs p P x)) (fun x => hp v x * (hp v' x * gs q Q x)) = ∑ e ∈ range (angn t t' v v'), rtwo (mt t+mt t') (mt v+mt v') (angb t t' v v' e) p P q Q k * angc t t' v v' e := by
  obtain ⟨D, hD⟩ : ∃ D, D = p*q+k*(p+q) := ⟨_, rfl⟩
  have D0 : 0 < D := by rw [hD]; positivity
  obtain ⟨u, u0, hu⟩ : ∃ u : ℝ, 0 < u ∧ u^2 = (q+k)/(2*D) := ⟨√((q+k)/(2*D)), by positivity, sq_sqrt (by positivity)⟩
  obtain ⟨w, w0, hw⟩ : ∃ u : ℝ, 0 < u ∧ u^2 = (p+k)/(2*D) := ⟨√((p+k)/(2*D)), by positivity, sq_sqrt (by positivity)⟩
  obtain ⟨r, hr⟩ : ∃ r, r*u*w = k/(2*D) := ⟨k/(2*D)/u/w, by field_simp⟩
  have := gs_t h P; have := gs_t hq Q
  --> this✝ : Trial (gs p P);  this : Trial (gs q Q)
  obtain ⟨f1, f2⟩ := F.2.1 t h1 t' h2 v h3 v' h4
  --> f1 : ∀ b < 13, ∑ k ∈ range (mt t + 1), hco t k * ∑ l ∈ range (mt t' + 1), hco t' l * ∑ n ∈ range (mt v + 1), hco v n * ∑ o ∈ range (mt v' + 1), hco v' o * wick2 (mt t - k + (mt t' - l)) (mt v - n + (mt v' - o)) (k + l) (n + o) b = ∑ e ∈ range (angn t t' v v'), if angb t t' v v' e = b then angc t t' v v' e else 0
  --> f2 : ∀ e < angn t t' v v', angb t t' v v' e < 13 ∧ mt t + mt t' = 2 * ((mt t + mt t' - angb t t' v v' e) / 2) + angb t t' v v' e ∧ mt v + mt v' = 2 * ((mt v + mt v' - angb t t' v v' e) / 2) + angb t t' v v' e
  have m : mt t < 4 ∧ mt t' < 4 ∧ mt v < 4 ∧ mt v' < 4 := by simp only [Numerics.mt]; /-> ⊢ (t + 1) / 2 < 4 ∧ (t' + 1) / 2 < 4 ∧ (v + 1) / 2 < 4 ∧ (v' + 1) / 2 < 4 -/ omega
  have E := sum_congr rfl fun e he => congrArg (· * (r^e * (u^(mt t+mt t') * w^(mt v+mt v') * ((π/√D)^3 * exp (-(p*q)*(P-Q)^2*k/D))))) (f1 e (mem_range.1 he))
  refine Eq.trans ?_ (E.trans ?_)
  --> ⊢ … = ∑ e ∈ range 13, (∑ k ∈ range (mt t + 1), hco t k * ∑ l ∈ range (mt t' + 1), hco t' l * ∑ n ∈ range (mt v + 1), hco v n * ∑ o ∈ range (mt v' + 1), hco v' o * wick2 (mt t - k + (mt t' - l)) (mt v - n + (mt v' - o)) (k + l) (n + o) e) * (r ^ e * (u ^ (mt t + mt t') * w ^ (mt v + mt v') * ((π / √D) ^ 3 * rexp (-(p * q) * (P - Q) ^ 2 * k / D))))
  · rw [push4]; simp only [hp, sum_mul _ _ (gs _ _ _), mul_assoc (hco _ _) _ (gs _ _ _)]
    rw [II_4 (gs_s hk 0) (by fun_prop) (by fun_prop) (by fun_prop) (by fun_prop)]
    scong i _; congr 1; scong j _; congr 1; scong l _; congr 1; scong o _; congr 1
    --> i : ℕ;  hj✝³ : i < mt t + 1;  j : ℕ;  hj✝² : j < mt t' + 1;  l : ℕ;  hj✝¹ : l < mt v + 1;  o : ℕ
    --> hj✝ : o < mt v' + 1
    --> ⊢ (II (gs k 0) (fun x => x.ofLp 0 ^ (mt t - i) * x.ofLp 1 ^ i * (x.ofLp 0 ^ (mt t' - j) * x.ofLp 1 ^ j * gs p P x)) fun x => x.ofLp 0 ^ (mt v - l) * x.ofLp 1 ^ l * (x.ofLp 0 ^ (mt v' - o) * x.ofLp 1 ^ o * gs q Q x)) = ∑ e ∈ range 13, wick2 (mt t - i + (mt t' - j)) (mt v - l + (mt v' - o)) (i + j) (l + o) e * …
    have := two3 h hq hk hD hu hw hr P Q (a := mt t-i+(mt t'-j)) (b := mt v-l+(mt v'-o)) (c := i+j) (d := l+o) (by omega) (by omega) (by omega) (by omega)
    --> this : (II (gs k 0) (fun x => x.ofLp 0 ^ (mt t - i + (mt t' - j)) * x.ofLp 1 ^ (i + j) * gs p P x) fun x => x.ofLp 0 ^ (mt v - l + (mt v' - o)) * x.ofLp 1 ^ (l + o) * gs q Q x) = ∑ e ∈ range 13, wick2 (mt t - i + (mt t' - j)) (mt v - l + (mt v' - o)) (i + j) (l + o) e * (r ^ e * (u ^ (mt t - i + (mt t' - j) + (i + j)) * w ^ (mt v - l + (mt v' - o) + (l + o)) * ((π / √D) ^ 3 * rexp (-(p * q) * (P - Q) ^ 2 * k / D))))
    rw [show mt t-i+(mt t'-j)+(i+j) = mt t+mt t' by omega, show mt v-l+(mt v'-o)+(l+o) = mt v+mt v' by omega] at this
    --> this : … = ∑ e ∈ range 13, … * (r ^ e * (u ^ (mt t + mt t') * w ^ (mt v + mt v') * …))
    rw [← this]; /-> ⊢ … = II (gs k 0) (fun x => x.ofLp 0 ^ (mt t - i + (mt t' - j)) * x.ofLp 1 ^ (i + j) * gs p P x) fun x => x.ofLp 0 ^ (mt v - l + (mt v' - o)) * x.ofLp 1 ^ (l + o) * gs q Q x -/ congr 1 <;> (ext x; ring)
  --> ⊢ ∑ e ∈ range 13, (∑ e_1 ∈ range (angn t t' v v'), if angb t t' v v' e_1 = e then angc t t' v v' e_1 else 0) * (r ^ e * (u ^ (mt t + mt t') * w ^ (mt v + mt v') * ((π / √D) ^ 3 * rexp (-(p * q) * (P - Q) ^ 2 * k / D)))) = …
  · simp only [sum_mul]; rw [sum_comm]; scong e he
    --> e : ℕ;  he : e < angn t t' v v'
    --> ⊢ ∑ x ∈ range 13, (if angb t t' v v' e = x then angc t t' v v' e else 0) * (r ^ x * …) = …
    obtain ⟨a, b, c⟩ := f2 e he
    --> a : angb t t' v v' e < 13
    --> b : mt t + mt t' = 2 * ((mt t + mt t' - angb t t' v v' e) / 2) + angb t t' v v' e
    --> c : mt v + mt v' = 2 * ((mt v + mt v' - angb t t' v v' e) / 2) + angb t t' v v' e
    simp only [ite_mul, zero_mul, sum_ite_eq, mem_range, a, if_true, rtwo, gtwo_eq, ← hD]
    generalize (mt t+mt t'-angb t t' v v' e)/2 = i at b ⊢
    --> i : ℕ;  b : mt t + mt t' = 2 * i + angb t t' v v' e
    --> ⊢ angc t t' v v' e * (r ^ angb t t' v v' e * …) = π ^ 3 / 2 ^ (i + (mt v + mt v' - angb t t' v v' e) / 2 + angb t t' v v' e) * ((q + k) ^ i * (p + k) ^ ((mt v + mt v' - angb t t' v v' e) / 2) * k ^ angb t t' v v' e * rexp (-(p * q) * (P - Q) ^ 2 * k / D) / (D ^ (i + (mt v + mt v' - angb t t' v v' e) / 2 + angb t t' v v' e + 1) * √D)) * angc t t' v v' e
    generalize (mt v+mt v'-angb t t' v v' e)/2 = j at c ⊢
    --> j : ℕ;  c : mt v + mt v' = 2 * j + angb t t' v v' e
    --> ⊢ … = π ^ 3 / 2 ^ (i + j + angb t t' v v' e) * ((q + k) ^ i * (p + k) ^ j * k ^ angb t t' v v' e * … / (D ^ (i + j + angb t t' v v' e + 1) * √D)) * angc t t' v v' e
    rw [b, c, show r = k/(2*D)/u/w by rw [← hr]; field_simp, div_pow π, pow_succ (√D) 2, sq_sqrt D0.le]
    --> ⊢ angc t t' v v' e * ((k / (2 * D) / u / w) ^ angb t t' v v' e * (u ^ (2 * i + angb t t' v v' e) * w ^ (2 * j + angb t t' v v' e) * (π ^ 3 / (D * √D) * …))) = …
    generalize exp _ = E
    --> E : ℝ  ⊢ angc t t' v v' e * (… * (… * (π ^ 3 / (D * √D) * E))) = … * (… * E / …) * angc t t' v v' e
    simp only [pow_add, pow_mul, hu, hw, div_pow, mul_pow]; /-> ⊢ angc t t' v v' e * (k ^ angb t t' v v' e / (2 ^ angb t t' v v' e * D ^ angb t t' v v' e) / u ^ angb t t' v v' e / w ^ angb t t' v v' e * ((q + k) ^ i / (2 ^ i * D ^ i) * u ^ angb t t' v v' e * ((p + k) ^ j / (2 ^ j * D ^ j) * w ^ angb t t' v v' e) * (π ^ 3 / (D * √D) * E))) = π ^ 3 / (2 ^ i * 2 ^ j * 2 ^ angb t t' v v' e) * (… / (D ^ i * D ^ j * D ^ angb t t' v v' e * D ^ 1 * √D)) * angc t t' v v' e -/ field_simp
end W
end
end

-- Module Lin
section
noncomputable section
namespace W
open QM Finset Numerics
macro "scg " i:rcasesPat h:rcasesPat : tactic => `(tactic| (refine Finset.sum_congr rfl ?_; intro j hj; replace hj := Finset.mem_range.1 hj; revert j; rintro $i:rcasesPat $h:rcasesPat))
def bil (n : ℕ) (A : ℕ → ℕ → ℝ) (x y : ℕ → ℝ) := ∑ i ∈ range n, ∑ j ∈ range n, x i * A i j * y j
lemma bil_eq (n A x y) : bil n A x y = ∑ i ∈ range n, x i * ∑ j ∈ range n, A i j * y j := by simp only [bil, mul_sum, mul_assoc]
lemma quad_tr (n A x) : quad n (fun i j => A j i) x = quad n A x := by
  unfold quad; rw [sum_comm]; scg i _; scg j _; ring
lemma quad_sym {n A B} (h : ∀ i < n, ∀ j < n, A i j + A j i = B i j + B j i) (x) : quad n A x = quad n B x := by
  have := quad_congr h x
  rw [quad_add, quad_add, quad_tr n A, quad_tr n B] at this; linarith
lemma quad_vec {n A} {x y : ℕ → ℝ} (h : ∀ i < n, x i = y i) : quad n A x = quad n A y := by
  unfold quad; scg i hi; scg j hj; rw [h i hi, h j hj]
lemma surj {ι} (s : Finset ι) (n : ℕ) (hc : s.card = n) (T : ι → ℕ → ℝ)
    (h : ∀ c : ℕ → ℝ, (∀ i ∈ s, ∑ j ∈ range n, c j * T i j = 0) → ∑ j ∈ range n, c j^2 ≤ 0) (z : ι → ℝ) : ∃ c : ℕ → ℝ, ∀ i ∈ s, ∑ j ∈ range n, c j * T i j = z i := by
  let L : (Fin n → ℝ) →ₗ[ℝ] (s → ℝ) := Matrix.mulVecLin (Matrix.of fun i j => T i j)
  let E (c : Fin n → ℝ) (j : ℕ) := if h : j < n then c ⟨j,h⟩ else 0
  have e (c) (i) (hi : i ∈ s) : ∑ j ∈ range n, E c j * T i j = L c ⟨i,hi⟩ := by
    simp [sum_range, E, L, Matrix.mulVec, dotProduct, mul_comm]
  have : Function.Injective L := (injective_iff_map_eq_zero L).2 fun c h0 => by
    --> c : Fin n → ℝ;  h0 : L c = 0  ⊢ c = 0
    have := h (E c) fun i hi => by rw [e c i hi, h0]; /-> i : ι;  hi : i ∈ s  ⊢ 0 ⟨i, hi⟩ = 0 -/ rfl
    --> this : ∑ j ∈ range n, E c j ^ 2 ≤ 0
    ext j
    --> j : Fin n  ⊢ c j = 0 j
    simpa [E] using (single_le_sum (f := fun j => E c j^2) (fun _ _ => sq_nonneg _) (mem_range.2 j.2)).trans this
  obtain ⟨c, h⟩ := (LinearMap.injective_iff_surjective_of_finrank_eq_finrank (by simp [hc])).1 this fun i => z i
  --> c : Fin n → ℝ;  h : L c = fun i => z ↑i
  exact ⟨E c, fun i hi => by rw [e c i hi, h]⟩
lemma uyu {n} {U Y : ℕ → ℕ → ℝ} {ε : ℝ} (he : 0 < ε) (h : psd n fun i j => U i j - (if i = j then ε else 0) - bil n Y (U · i) (U · j)) (z : ℕ → ℝ) :
    ∃ c : ℕ → ℝ, quad n Y z ≤ 2 * ∑ i ∈ range n, c i * z i - quad n U c := by
  have k (c z : ℕ → ℝ) (e : ∀ i ∈ range n, ∑ j ∈ range n, c j * U i j = z i) : quad n U c = ∑ i ∈ range n, c i * z i ∧ 0 ≤ quad n U c - ε * ∑ j ∈ range n, c j^2 - quad n Y z := by
    constructor
    --> ⊢ quad n U c = ∑ i ∈ range n, c i * z i
    · refine sum_congr rfl fun i hi => ?_
      --> i : ℕ;  hi : i ∈ range n  ⊢ ∑ j ∈ range n, c i * U i j * c j = c i * z i
      rw [← e i hi, mul_sum]; scg j _; /-> j : ℕ;  hj✝ : j < n  ⊢ c i * U i j * c j = c i * (c j * U i j) -/ ring
    --> ⊢ 0 ≤ quad n U c - ε * ∑ j ∈ range n, c j ^ 2 - quad n Y z
    · have := quad_nonneg h c
      --> this : 0 ≤ quad n (fun i j => (U i j - if i = j then ε else 0) - bil n Y (fun x => U x i) fun x => U x j) c
      rw [quad_sub, quad_sub, quad_diagonal, ← mul_sum] at this
      --> this : 0 ≤ quad n U c - ε * ∑ i ∈ range n, c i ^ 2 - quad n (fun i j => bil n Y (fun x => U x i) fun x => U x j) c
      rw [← quad_vec (y := z) fun i hi => e i (mem_range.2 hi), quad_conj]; /-> ⊢ 0 ≤ … - ∑ a ∈ range n, ∑ b ∈ range n, (c a * ∑ i ∈ range n, ∑ j ∈ range n, U i a * Y i j * U j b) * c b -/ exact this
  obtain ⟨c, hc⟩ := surj (range n) n (by simp) U (fun c h => by
    --> c : ℕ → ℝ;  h : ∀ i ∈ range n, ∑ j ∈ range n, c j * U i j = 0  ⊢ ∑ j ∈ range n, c j ^ 2 ≤ 0
    obtain ⟨a, b⟩ := k c (fun _ => 0) h
    --> a : quad n U c = ∑ i ∈ range n, c i * 0
    --> b : 0 ≤ quad n U c - ε * ∑ j ∈ range n, c j ^ 2 - quad n Y fun x => 0
    rw [a] at b; simp [quad] at b; nlinarith) z
  --> c : ℕ → ℝ;  hc : ∀ i ∈ range n, ∑ j ∈ range n, c j * U i j = z i
  obtain ⟨a, b⟩ := k c z hc
  --> a : quad n U c = ∑ i ∈ range n, c i * z i
  --> b : 0 ≤ quad n U c - ε * ∑ j ∈ range n, c j ^ 2 - quad n Y z
  exact ⟨c, by have : 0 ≤ ε * ∑ j ∈ range n, c j^2 := (by positivity); linarith⟩
lemma near {n : ℕ} {E : ℕ → ℕ → ℝ} {ε η : ℝ} (he : 0 ≤ η) (hn : n*η ≤ ε) (h : ∀ i < n, ∀ j < i+1, |E i j + E j i - (if i = j then ε else 0)| ≤ η) : psd n E := fun x => by
  have k : ∀ i < n, ∀ j < n, |E i j + E j i - (if i = j then ε else 0)| ≤ η := fun i hi j hj => by
    --> i : ℕ;  hi : i < n;  j : ℕ;  hj : j < n  ⊢ |E i j + E j i - if i = j then ε else 0| ≤ η
    rcases lt_or_ge j (i+1) with q | q
    --> q : j < i + 1
    · exact h i hi j q
    --> q : i + 1 ≤ j
    · simpa only [add_comm, eq_comm] using h j hj i (by omega)
  have a := (abs_quad_le (n := n) (A := fun i j => E i j + E j i - (if i = j then ε else 0)) x).trans (sum_le_sum (g := fun i => ε * x i^2) fun i hi => by
    --> i : ℕ;  hi : i ∈ range n
    --> ⊢ (∑ j ∈ range n, (|E i j + E j i - if i = j then ε else 0| + |E j i + E i j - if j = i then ε else 0|) / 2) * x i ^ 2 ≤ ε * x i ^ 2
    gcongr
    --> ⊢ ∑ j ∈ range n, (|E i j + E j i - if i = j then ε else 0| + |E j i + E i j - if j = i then ε else 0|) / 2 ≤ ε
    refine (sum_le_sum (g := fun _ => η) fun j hj => ?_).trans (by simpa)
    --> j : ℕ;  hj : j ∈ range n
    --> ⊢ (|E i j + E j i - if i = j then ε else 0| + |E j i + E i j - if j = i then ε else 0|) / 2 ≤ η
    rw [mem_range] at hi hj; /-> hi : i < n;  hj : j < n -/ linarith [k i hi j hj, k j hj i hi])
  --> a : |quad n (fun i j => E i j + E j i - if i = j then ε else 0) x| ≤ ∑ i ∈ range n, ε * x i ^ 2
  rw [quad_sub, quad_add, quad_tr n E, quad_diagonal] at a
  --> a : |quad n E x + quad n E x - ∑ i ∈ range n, ε * x i ^ 2| ≤ ∑ i ∈ range n, ε * x i ^ 2
  change 0 ≤ quad n E x; linarith [(abs_le.1 a).1]
lemma bil_conj (n N A) (C D : ℕ → ℕ → ℝ) (x y : ℕ → ℝ) : bil n A (fun i => ∑ a ∈ range N, x a * C a i) (fun i => ∑ a ∈ range N, y a * D a i) = bil N (fun a b => bil n A (C a) (D b)) x y := by
  simp only [bil, sum_mul]; simp only [mul_sum, sum_mul]
  --> ⊢ ∑ x_1 ∈ range n, ∑ x_2 ∈ range n, ∑ x_3 ∈ range N, ∑ i ∈ range N, x x_3 * C x_3 x_1 * A x_1 x_2 * (y i * D i x_2) = ∑ x_1 ∈ range N, ∑ x_2 ∈ range N, ∑ x_3 ∈ range n, ∑ i ∈ range n, x x_1 * (C x_1 x_3 * A x_3 i * D x_2 i) * y x_2
  simp only [← sum_product' (range n) (range n)]; rw [sum_comm]; scg a _; rw [sum_comm]; scg b _
  --> a : ℕ;  hj✝¹ : a < N;  b : ℕ;  hj✝ : b < N
  --> ⊢ ∑ x_1 ∈ range n ×ˢ range n, x a * C a x_1.1 * A x_1.1 x_1.2 * (y b * D b x_1.2) = ∑ x_1 ∈ range n ×ˢ range n, x a * (C a x_1.1 * A x_1.1 x_1.2 * D b x_1.2) * y b
  exact sum_congr rfl fun _ _ => by ring
section
variable (cn : ℕ → ℕ) (cb cp : ℕ → ℕ → ℕ)
def expd (f g : ℕ → ℕ → ℝ) (M : ℕ → ℕ → ℕ → ℝ) (x y : ℕ) := ∑ u ∈ range (cn x), ∑ v ∈ range (cn y), if cb x u = cb y v then f x u * M (cb x u) (cp x u) (cp y v) * g y v else 0
def frm (f : ℕ → ℕ → ℝ) (b i x : ℕ) := ∑ u ∈ range (cn x), if cp x u = i then (if cb x u = b then f x u else 0) else 0
variable {cn cb cp} {N nb : ℕ} {sz : ℕ → ℕ} (h : ∀ x < N, ∀ u < cn x, cb x u < nb ∧ cp x u < sz (cb x u))
include h
lemma bil_expd (f g M c z) : bil N (expd cn cb cp f g M) c z = ∑ b ∈ range nb, bil (sz b) (M b) (fun i => ∑ x ∈ range N, c x * frm cn cb cp f b i x) (fun i => ∑ x ∈ range N, z x * frm cn cb cp g b i x) := by
  have k (f b x) (hx : x < N) (A : ℕ → ℝ) : ∑ i ∈ range (sz b), frm cn cb cp f b i x * A i = ∑ u ∈ range (cn x), if cb x u = b then f x u * A (cp x u) else 0 := by
    simp only [frm, sum_mul]; rw [sum_comm]; scg u hu
    --> u : ℕ;  hu : u < cn x
    --> ⊢ ∑ x_1 ∈ range (sz b), (if cp x u = x_1 then if cb x u = b then f x u else 0 else 0) * A x_1 = …
    by_cases q : cb x u = b
    --> q : cb x u = b
    · subst q; /-> ⊢ ∑ x_1 ∈ range (sz (cb x u)), (if cp x u = x_1 then if cb x u = cb x u then f x u else 0 else 0) * A x_1 = if cb x u = cb x u then f x u * A (cp x u) else 0 -/ simp [(h x hx u hu).2]
    --> q : ¬cb x u = b
    · simp [q]
  simp only [bil_conj]; simp only [bil.eq_1 N]; symm; rw [sum_comm]; scg x hx; rw [sum_comm]; scg y hy
  --> x : ℕ;  hx : x < N;  y : ℕ;  hy : y < N
  --> ⊢ ∑ x_1 ∈ range nb, (c x * bil (sz x_1) (M x_1) (fun i => frm cn cb cp f x_1 i x) fun i => frm cn cb cp g x_1 i y) * z y = c x * expd cn cb cp f g M x y * z y
  rw [← sum_mul, ← mul_sum]; congr 2
  --> ⊢ (∑ i ∈ range nb, bil (sz i) (M i) (fun i_1 => frm cn cb cp f i i_1 x) fun i_1 => frm cn cb cp g i i_1 y) = expd cn cb cp f g M x y
  simp only [bil_eq, mul_comm (M _ _ _), k _ _ x hx, k _ _ y hy]; rw [sum_comm, expd]; scg u hu
  --> u : ℕ;  hu : u < cn x
  --> ⊢ (∑ x_1 ∈ range nb, if cb x u = x_1 then f x u * ∑ u_1 ∈ range (cn y), if cb y u_1 = x_1 then g y u_1 * M x_1 (cp x u) (cp y u_1) else 0 else 0) = ∑ v ∈ range (cn y), if cb x u = cb y v then f x u * M (cb x u) (cp x u) (cp y v) * g y v else 0
  rw [sum_ite_eq, if_pos (mem_range.2 (h x hx u hu).1), mul_sum]; scg v _
  --> v : ℕ;  hj✝ : v < cn y
  --> ⊢ (f x u * if cb y v = cb x u then g y v * M (cb x u) (cp x u) (cp y v) else 0) = …
  simp only [eq_comm (a := cb y v)]; /-> ⊢ (f x u * if cb x u = cb y v then … else 0) = … -/ split_ifs <;> ring
lemma psd_expd (f) {M : ℕ → ℕ → ℕ → ℝ} (hM : ∀ b < nb, psd (sz b) (M b)) : psd N (expd cn cb cp f f M) := fun x =>
  le_of_le_of_eq (sum_nonneg fun b hb => hM b (mem_range.1 hb) _) (bil_expd h f f M x x).symm
lemma block_inv {f g} {U Y : ℕ → ℕ → ℝ} {U' Y' : ℕ → ℕ → ℕ → ℝ} (hc : ∑ b ∈ range nb, sz b = N)
    (hi : ∀ x < N, ∀ y < N, expd cn cb cp g f (fun _ i j => if i = j then 1 else 0) x y = if x = y then 1 else 0)
    (hU : psd N fun x y => expd cn cb cp g g U' x y - U x y) (hY : psd N fun x y => expd cn cb cp f f Y' x y - Y x y)
    (hb : ∀ b < nb, ∀ z : ℕ → ℝ, ∃ c : ℕ → ℝ, quad (sz b) (Y' b) z ≤ 2 * ∑ i ∈ range (sz b), c i * z i - quad (sz b) (U' b) c) (z : ℕ → ℝ) :
    ∃ c : ℕ → ℝ, quad N Y z ≤ 2 * ∑ i ∈ range N, c i * z i - quad N U c := by
  have one (n c z) : bil n (fun i j => if i = j then 1 else 0) c z = ∑ i ∈ range n, c i * z i := by unfold bil; scg i hi; /-> i : ℕ;  hi : i < n  ⊢ ∑ j ∈ range n, c i * (fun i j => if i = j then 1 else 0) i j * z j = c i * z i -/ simp [hi]
  have d (c z) := bil_expd h g f (fun _ i j => if i = j then 1 else 0) c z
  --> d : ∀ (c z : ℕ → ℝ), bil N (expd cn cb cp g f fun x i j => if i = j then 1 else 0) c z = ∑ b ∈ range nb, bil (sz b) (fun i j => if i = j then 1 else 0) (fun i => ∑ x ∈ range N, c x * frm cn cb cp g b i x) fun i => ∑ x ∈ range N, z x * frm cn cb cp f b i x
  have e (c z) : bil N (expd cn cb cp g f (fun _ i j => if i = j then 1 else 0)) c z = ∑ i ∈ range N, c i * z i := by
    rw [← one]; unfold bil; scg x hx; scg y hy; /-> x : ℕ;  hx : x < N;  y : ℕ;  hy : y < N  ⊢ c x * expd cn cb cp g f (fun x i j => if i = j then 1 else 0) x y * z y = c x * (fun i j => if i = j then 1 else 0) x y * z y -/ rw [hi x hx y hy]
  --> e : ∀ (c z : ℕ → ℝ), bil N (expd cn cb cp g f fun x i j => if i = j then 1 else 0) c z = ∑ i ∈ range N, c i * z i
  simp only [e, one] at d
  --> d : ∀ (c z : ℕ → ℝ), ∑ i ∈ range N, c i * z i = ∑ x ∈ range nb, ∑ i ∈ range (sz x), (∑ x_1 ∈ range N, c x_1 * frm cn cb cp g x i x_1) * ∑ x_1 ∈ range N, z x_1 * frm cn cb cp f x i x_1
  choose! C hC using fun b h => hb b h fun i => ∑ x ∈ range N, z x * frm cn cb cp f b i x
  --> C : ℕ → ℕ → ℝ
  --> hC : ∀ b < nb, (quad (sz b) (Y' b) fun i => ∑ x ∈ range N, z x * frm cn cb cp f b i x) ≤ 2 * ∑ i ∈ range (sz b), C b i * ∑ x ∈ range N, z x * frm cn cb cp f b i x - quad (sz b) (U' b) (C b)
  obtain ⟨c, q⟩ := surj ((range nb).sigma fun b => range (sz b)) N (by simpa) (fun p => frm cn cb cp g p.1 p.2) (fun c q => by
    --> c : ℕ → ℝ
    --> q : ∀ i ∈ (range nb).sigma fun b => range (sz b), ∑ j ∈ range N, c j * frm cn cb cp g i.fst i.snd j = 0
    --> ⊢ ∑ j ∈ range N, c j ^ 2 ≤ 0
    simp only [sq]; rw [d]; refine (sum_eq_zero fun b hb => sum_eq_zero fun i hi => ?_).le
    --> b : ℕ;  hb : b ∈ range nb;  i : ℕ;  hi : i ∈ range (sz b)
    --> ⊢ (∑ x ∈ range N, c x * frm cn cb cp g b i x) * ∑ x ∈ range N, c x * frm cn cb cp f b i x = 0
    rw [q ⟨b,i⟩ (mem_sigma.2 ⟨hb,hi⟩), zero_mul]) fun p => C p.1 p.2
  --> c : ℕ → ℝ
  --> q : ∀ i ∈ (range nb).sigma fun b => range (sz b), ∑ j ∈ range N, c j * frm cn cb cp g i.fst i.snd j = C i.fst i.snd
  refine ⟨c, ((quad_le hY z).trans ?_).trans (sub_le_sub_left (quad_le hU c) _)⟩
  --> ⊢ quad N (expd cn cb cp f f Y') z ≤ 2 * ∑ i ∈ range N, c i * z i - quad N (expd cn cb cp g g U') c
  change bil _ _ _ _ ≤ _ - bil _ _ _ _
  --> ⊢ bil N (expd cn cb cp f f Y') z z ≤ 2 * ∑ i ∈ range N, c i * z i - bil N (expd cn cb cp g g U') c c
  rw [d, bil_expd h, bil_expd h, mul_sum, ← sum_sub_distrib]
  --> ⊢ (∑ b ∈ range nb, bil (sz b) (Y' b) (fun i => ∑ x ∈ range N, z x * frm cn cb cp f b i x) fun i => ∑ x ∈ range N, z x * frm cn cb cp f b i x) ≤ ∑ x ∈ range nb, (2 * ∑ i ∈ range (sz x), (∑ x_1 ∈ range N, c x_1 * frm cn cb cp g x i x_1) * ∑ x_1 ∈ range N, z x_1 * frm cn cb cp f x i x_1 - bil (sz x) (U' x) (fun i => ∑ x_1 ∈ range N, c x_1 * frm cn cb cp g x i x_1) fun i => ∑ x_1 ∈ range N, c x_1 * frm cn cb cp g x i x_1)
  refine sum_le_sum fun b hb => (hC b (mem_range.1 hb)).trans_eq ?_
  --> b : ℕ;  hb : b ∈ range nb
  --> ⊢ 2 * ∑ i ∈ range (sz b), C b i * … - quad (sz b) (U' b) (C b) = 2 * ∑ i ∈ range (sz b), (∑ x ∈ range N, c x * frm cn cb cp g b i x) * … - bil (sz b) (U' b) (fun i => ∑ x ∈ range N, c x * frm cn cb cp g b i x) fun i => ∑ x ∈ range N, c x * frm cn cb cp g b i x
  have r (i) (hi : i < sz b) := (q ⟨b,i⟩ (mem_sigma.2 ⟨hb,mem_range.2 hi⟩)).symm
  --> r : ∀ i < sz b, C ⟨b, i⟩.fst ⟨b, i⟩.snd = ∑ j ∈ range N, c j * frm cn cb cp g ⟨b, i⟩.fst ⟨b, i⟩.snd j
  congr 1
  --> ⊢ 2 * ∑ i ∈ range (sz b), C b i * ∑ x ∈ range N, z x * frm cn cb cp f b i x = 2 * ∑ i ∈ range (sz b), (∑ x ∈ range N, c x * frm cn cb cp g b i x) * ∑ x ∈ range N, z x * frm cn cb cp f b i x
  · congr 1; scg i hi; /-> i : ℕ;  hi : i < sz b  ⊢ C b i * ∑ x ∈ range N, z x * frm cn cb cp f b i x = (∑ x ∈ range N, c x * frm cn cb cp g b i x) * ∑ x ∈ range N, z x * frm cn cb cp f b i x -/ rw [r i hi]
  --> ⊢ quad (sz b) (U' b) (C b) = …
  · exact quad_vec r
end
lemma finrank_le {V ι : Type} [AddCommGroup V] [Module ℝ V] {D : V → Prop} {Q : V → V → ℝ} (hQ : IsForm D Q) (s : Finset ι)
    (h : IndexLE D (fun f => Q f f) s.card) (u : ι → V) (hu : ∀ i ∈ s, D (u i))
    (neg : ∀ c : ι → ℝ, ∑ i ∈ s, ∑ j ∈ s, c i * Q (u i) (u j) * c j + ∑ i ∈ s, c i^2 ≤ 0) (f) (hf : D f) : 0 ≤ Q f f + ∑ i ∈ s, Q (u i) f^2 := by
  classical
  let e := s.equivFin
  have k (F : ι → ℝ) : ∑ i ∈ s, F i = ∑ j, F (e.symm j) := by rw [← sum_coe_sort, ← e.symm.sum_comp]
  have := hQ.finite_rank_le (u := fun j => if h : j < s.card then u (e.symm ⟨j,h⟩) else 0) (d := fun _ => 1) h (fun i hi => by simp only [dif_pos hi]; exact hu _ (Subtype.prop _)) (by simp) (fun x => by
    --> x : ℕ → ℝ
    change 0 ≤ quad _ _ x
    --> ⊢ 0 ≤ quad (#s) … x
    rw [quad_sub, quad_neg, quad_diagonal]
    --> ⊢ 0 ≤ -quad (#s) (fun i j => …) x - ∑ i ∈ range #s, 1 * x i ^ 2
    have := neg fun i => if h : i ∈ s then x (e ⟨i,h⟩) else 0
    --> this : (∑ i ∈ s, ∑ j ∈ s, (if h : i ∈ s then x ↑(e ⟨i, h⟩) else 0) * Q (u i) (u j) * if h : j ∈ s then x ↑(e ⟨j, h⟩) else 0) + ∑ i ∈ s, (if h : i ∈ s then x ↑(e ⟨i, h⟩) else 0) ^ 2 ≤ 0
    simp only [k] at this; simp at this; simp [quad, sum_range]; linarith) f hf
  --> this : 0 ≤ Q f f + ∑ i ∈ range #s, Q (if h : i < #s then u ↑(e.symm ⟨i, h⟩) else 0) f ^ 2 / 1
  rw [k]; /-> ⊢ 0 ≤ Q f f + ∑ j, Q (u ↑(e.symm j)) f ^ 2 -/ simpa [sum_range] using this
end W
end
end

-- Module Sos
section
noncomputable section
namespace W
open QM Finset Numerics
def s4 (n : ℕ) (F : ℕ → ℕ → ℕ → ℕ → ℝ) := ∑ p ∈ range n, ∑ q ∈ range n, ∑ r ∈ range n, ∑ s ∈ range n, F p q r s
lemma s4a (n F) : s4 n F = s4 n fun p q r s => F q p r s := sum_comm
lemma s4b (n F) : s4 n F = s4 n fun p q r s => F p r q s := sum_congr rfl fun _ _ => sum_comm
lemma s4c (n F) : s4 n F = s4 n fun p q r s => F p q s r := sum_congr rfl fun _ _ => sum_congr rfl fun _ _ => sum_comm
lemma s4flat (n) (F : ℕ → ℕ → ℕ → ℕ → ℝ) : ∑ x ∈ range (n*n), ∑ y ∈ range (n*n), F (x/n) (x%n) (y/n) (y%n) = s4 n F := by
  simp only [sum_range_div_mod]; exact sum_range_div_mod n n fun p q => ∑ r ∈ range n, ∑ s ∈ range n, F p q r s
lemma s4pos {n Z} (h : psd (n*n) Z) (w : ℕ → ℕ → Fock) : 0 ≤ s4 n fun p q r s => Z (p*n+q) (r*n+s) * inner ℝ (w p q) (w r s) := by
  rw [← s4flat]; simp only [Nat.div_add_mod']; exact Fock.sum_inner_nonneg h _
lemma s4add (n F G) : s4 n F + s4 n G = s4 n fun p q r s => F p q r s + G p q r s := by simp only [s4, sum_add_distrib]
def dl (p q : ℕ) : ℝ := if p = q then 1 else 0
open Fock
def gam (Ψ : Fock) (φ : ℕ → Space → ℝ) (p q : ℕ) := ∑ σ ∈ range 2, inner ℝ (destroy σ (φ p) Ψ) (destroy σ (φ q) Ψ)
def Gam (Ψ : Fock) (φ : ℕ → Space → ℝ) (p q r s : ℕ) := ∑ σ ∈ range 2, ∑ τ ∈ range 2, inner ℝ (destroy τ (φ q) (destroy σ (φ p) Ψ)) (destroy τ (φ s) (destroy σ (φ r) Ψ))
lemma sos0 {n : ℕ} {Ψ : Fock} {φ : ℕ → Space → ℝ} (h1 : inner ℝ Ψ Ψ = 1) (hφ : ∀ p, Rapid (φ p)) (ho : ∀ p < n, ∀ q < n, ∫ y, φ p y * φ q y = dl p q)
    {S T Q} (hS : psd (n*n) S) (hT : psd (n*n) T) (hQ : psd (n*n) Q) (g : ℕ → ℕ → ℝ) :
    0 ≤ s4 n fun p q r s => S (p*n+q) (r*n+s) * (dl q s * gam Ψ φ p r + Gam Ψ φ p s q r - g p q * gam Ψ φ r s - g r s * gam Ψ φ p q + g p q * g r s)
      + T (p*n+q) (r*n+s) * (3 * dl q s * gam Ψ φ p r - 2 * Gam Ψ φ p s r q - Gam Ψ φ p s q r)
      + Q (p*n+q) (r*n+s) * (Gam Ψ φ p q r s + 4 * dl p r * dl q s - 2 * dl p s * dl q r - 2 * dl p r * gam Ψ φ q s - 2 * dl q s * gam Ψ φ p r + dl p s * gam Ψ φ q r + dl q r * gam Ψ φ p s) := by
  let E (σ τ p q : ℕ) := create τ (φ q) (destroy σ (φ p) Ψ)
  let C (σ τ p q : ℕ) := create σ (φ p) (create τ (φ q) Ψ)
  have t (σ τ) := s4pos hT (E σ τ)
  --> t : ∀ (σ τ : ℕ), 0 ≤ s4 n fun p q r s => T (p * n + q) (r * n + s) * inner ℝ (E σ τ p q) (E σ τ r s)
  have k (σ τ) := s4pos hQ (C σ τ)
  --> k : ∀ (σ τ : ℕ), 0 ≤ s4 n fun p q r s => Q (p * n + q) (r * n + s) * inner ℝ (C σ τ p q) (C σ τ r s)
  have H := add_nonneg (add_nonneg (add_nonneg (s4pos hS fun p q => E 0 0 p q + E 1 1 p q - g p q • Ψ) (s4pos hT fun p q => E 0 0 p q - E 1 1 p q)) (add_nonneg (add_nonneg (t 0 1) (t 1 0)) (add_nonneg (t 0 1) (t 1 0)))) (add_nonneg (add_nonneg (k 0 0) (k 0 1)) (add_nonneg (k 1 0) (k 1 1)))
  simp only [s4add] at H
  refine H.trans_eq ?_
  clear H t k
  unfold s4; scg p hp; scg q hq; scg r hr; scg s hs
  --> p : ℕ;  hp : p < n;  q : ℕ;  hq : q < n;  r : ℕ;  hr : r < n;  s : ℕ;  hs : s < n  ⊢ (long)
  have ic (σ f) (u v : Fock) : inner ℝ u (create σ f v) = inner ℝ (destroy σ f u) v := by rw [real_inner_comm, inner_create, real_inner_comm]
  have ee (σ τ μ ν) : inner ℝ (E σ τ p q) (E μ ν r s) = (if τ = ν then dl q s else 0) * inner ℝ (destroy σ (φ p) Ψ) (destroy μ (φ r) Ψ) - inner ℝ (destroy ν (φ s) (destroy σ (φ p) Ψ)) (destroy τ (φ q) (destroy μ (φ r) Ψ)) := by
    rw [inner_create, destroy_create _ _ _ (hφ _) (hφ _), inner_sub_right, real_inner_smul_right, ic, ho q hq s hs]
  have sw (σ τ) := destroy_destroy (f := φ r) (g := φ q) σ τ Ψ
  --> sw : ∀ (σ τ : ℕ), (destroy σ (φ r)) ((destroy τ (φ q)) Ψ) = -(destroy τ (φ q)) ((destroy σ (φ r)) Ψ)
  --> ⊢ (long)
  have cc : inner ℝ (C 0 0 p q) (C 0 0 r s) + inner ℝ (C 0 1 p q) (C 0 1 r s) + inner ℝ (C 1 0 p q) (C 1 0 r s) + inner ℝ (C 1 1 p q) (C 1 1 r s) = Gam Ψ φ p q r s + 4 * dl p r * dl q s - 2 * dl p s * dl q r - 2 * dl p r * gam Ψ φ q s - 2 * dl q s * gam Ψ φ p r + dl p s * gam Ψ φ q r + dl q r * gam Ψ φ p s := by
    simp only [C, inner_create]
    --> ⊢ inner ℝ Ψ ((destroy 0 (φ q)) ((destroy 0 (φ p)) ((create 0 (φ r)) ((create 0 (φ s)) Ψ)))) + inner ℝ Ψ ((destroy 1 (φ q)) ((destroy 0 (φ p)) ((create 0 (φ r)) ((create 1 (φ s)) Ψ)))) + inner ℝ Ψ ((destroy 0 (φ q)) ((destroy 1 (φ p)) ((create 1 (φ r)) ((create 0 (φ s)) Ψ)))) + inner ℝ Ψ ((destroy 1 (φ q)) ((destroy 1 (φ p)) ((create 1 (φ r)) ((create 1 (φ s)) Ψ)))) = …
    simp only [destroy_create _ _ _ (hφ _) (hφ _), map_sub, map_smul, inner_sub_right, real_inner_smul_right, ic, h1, ho p hp r hr, ho p hp s hs, ho q hq r hr, ho q hq s hs]
    simp [gam, Gam, sum_range_succ, real_inner_comm]; ring
  beta_reduce; rw [← cc]
  simp only [inner_sub_left, inner_sub_right, inner_add_left, inner_add_right, real_inner_smul_left, real_inner_smul_right, ee, h1]
  simp only [E, inner_create, ic, gam, Gam, sw, inner_neg_right]
  simp [sum_range_succ, real_inner_comm]; ring
lemma sos1 (n : ℕ) (S T Q G : ℕ → ℕ → ℕ → ℕ → ℝ) (g γ : ℕ → ℕ → ℝ) :
    (s4 n fun p q r s => S p q r s * (dl q s * γ p r + G p s q r - g p q * γ r s - g r s * γ p q + g p q * g r s)
      + T p q r s * (3 * dl q s * γ p r - 2 * G p s r q - G p s q r)
      + Q p q r s * (G p q r s + 4 * dl p r * dl q s - 2 * dl p s * dl q r - 2 * dl p r * γ q s - 2 * dl q s * γ p r + dl p s * γ q r + dl q r * γ p s)) =
    (s4 n fun p q r s => (S p r s q - T p r s q - 2 * T p s r q + Q p q r s) * G p q r s) +
    ∑ p ∈ range n, ∑ q ∈ range n, (∑ r ∈ range n, (S p r q r + 3 * T p r q r - 2 * Q r p r q - 2 * Q p r q r + Q r p q r + Q p r r q) - ∑ r ∈ range n, ∑ s ∈ range n, g r s * (S p q r s + S r s p q)) * γ p q +
    ∑ p ∈ range n, ∑ q ∈ range n, (4 * Q p q p q - 2 * Q p q q p + g p q * ∑ r ∈ range n, ∑ s ∈ range n, g r s * S p q r s) := by
  have a := (s4c n fun p q r s => (S p q r s - T p q r s) * G p s q r).trans (s4b _ _)
  --> a : (s4 n fun p q r s => (S p q r s - T p q r s) * G p s q r) = s4 n fun p q r s => (S p r s q - T p r s q) * G p q r s
  have b := ((s4c n fun p q r s => -2 * T p q r s * G p s r q).trans (s4b _ _)).trans (s4c _ _)
  --> b : (s4 n fun p q r s => -2 * T p q r s * G p s r q) = s4 n fun p q r s => -2 * T p s r q * G p q r s
  have c := s4b n fun p q r s => dl q s * ((S p q r s + 3 * T p q r s - 2 * Q p q r s) * γ p r)
  --> c : (s4 n fun p q r s => dl q s * ((S p q r s + 3 * T p q r s - 2 * Q p q r s) * γ p r)) = s4 n fun p q r s => dl r s * ((S p r q s + 3 * T p r q s - 2 * Q p r q s) * γ p q)
  have d := (((s4b n fun p q r s => -g p q * S p q r s * γ r s).trans (s4a _ _)).trans (s4c _ _)).trans (s4b _ _)
  --> d : (s4 n fun p q r s => -g p q * S p q r s * γ r s) = s4 n fun p q r s => -g r s * S r s p q * γ p q
  have e := ((s4a n fun p q r s => dl p r * (-2 * Q p q r s * γ q s)).trans (s4c _ _)).trans (s4b _ _)
  --> e : (s4 n fun p q r s => dl p r * (-2 * Q p q r s * γ q s)) = s4 n fun p q r s => dl r s * (-2 * Q r p s q * γ p q)
  have f := (s4a n fun p q r s => dl p s * (Q p q r s * γ q r)).trans (s4b _ _)
  --> f : (s4 n fun p q r s => dl p s * (Q p q r s * γ q r)) = s4 n fun p q r s => dl r s * (Q r p q s * γ p q)
  have h := (s4c n fun p q r s => dl q r * (Q p q r s * γ p s)).trans (s4b _ _)
  --> h : (s4 n fun p q r s => dl q r * (Q p q r s * γ p s)) = s4 n fun p q r s => dl r s * (Q p r s q * γ p q)
  have i : (s4 n fun p q r s => -g r s * S p q r s * γ p q + g p q * (g r s * S p q r s) + Q p q r s * G p q r s + dl q s * (dl p r * (4 * Q p q r s)) + dl p s * (dl q r * (-2 * Q p q r s))) = _ := rfl
  --> i : (s4 n fun p q r s => -g r s * S p q r s * γ p q + g p q * (g r s * S p q r s) + Q p q r s * G p q r s + dl q s * (dl p r * (4 * Q p q r s)) + dl p s * (dl q r * (-2 * Q p q r s))) = s4 n fun p q r s => -g r s * S p q r s * γ p q + g p q * (g r s * S p q r s) + Q p q r s * G p q r s + dl q s * (dl p r * (4 * Q p q r s)) + dl p s * (dl q r * (-2 * Q p q r s))
  have H := congr($a + $b + $c + $d + $e + $f + $h + $i)
  simp only [s4add] at H
  refine Eq.trans (by congr 1; ext p q r s; ring) (H.trans ?_)
  simp only [s4, ← sum_add_distrib]; scg p hp; scg q hq
  --> p : ℕ;  hp : p < n;  q : ℕ;  hq : q < n  ⊢ (long)
  have z : 4 * Q p q p q - 2 * Q p q q p = ∑ r ∈ range n, (dl p r * (4 * Q p q r q) + dl q r * (-2 * Q p q r p)) := by simp only [dl, ite_mul, zero_mul, sum_add_distrib, sum_ite_eq, mem_range, hp, hq, if_true]; /-> ⊢ 4 * Q p q p q - 2 * Q p q q p = 1 * (4 * Q p q p q) + 1 * (-2 * Q p q q p) -/ ring
  rw [z, ← sum_sub_distrib, sum_mul, mul_sum]; simp only [← sum_add_distrib]; scg r hr
  --> r : ℕ;  hr : r < n  ⊢ (long)
  have k (r) (hr : r < n) (F : ℕ → ℝ) : ∑ s ∈ range n, dl r s * F s = F r := by simp [dl, hr]
  simp only [sum_add_distrib, k r hr, k p hp, k q hq]
  simp only [sub_mul, add_mul, mul_add, sum_mul, mul_sum, sum_add_distrib, sum_sub_distrib, neg_mul, sum_neg_distrib]; ring
end W
end
end

-- Module Bas
def Bas.Facts : Prop :=
  (∀ «s» : ℕ, «s» < (4 : ℕ) → (∀ «m» : ℕ, «m» < (5 : ℕ) → (((Numerics.«npr» «s» «m») ≤ (80 : ℕ)) ∧ (((Numerics.«npr» «s» «m») ≤ (Numerics.«nd» «s» «m»)) ∧ (((Numerics.«nor» «s» «m») ≤ (80 : ℕ)) ∧ (∀ «i» : ℕ, «i» < (Numerics.«nor» «s» «m») → ((0 : ℝ) < (Numerics.«gsW» «s» «m» … (the rest restates the numerics in Lean)
section
noncomputable section
namespace W
open QM Finset Numerics Real
local notation "mt" => Numerics.mt
lemma mt5 {t} (h : t < 9) : mt t < 5 := by unfold Numerics.mt; omega
lemma eA_pos (s m i) : 0 < eA s m i := by unfold eA; /-> ⊢ 0 < if 0 < ea s m i then ea s m i else 1 -/ split_ifs <;> simp [*]
def ip (f g : Space → ℝ) := ∫ x, f x * g x
lemma ip_comm (f g) : ip f g = ip g f := by simp only [ip, mul_comm]
def cmb (n : ℕ) (F : ℕ → Space → ℝ) (c : ℕ → ℝ) (x : Space) := ∑ i ∈ range n, c i * F i x
lemma cmb_t {F : ℕ → Space → ℝ} (h : ∀ i, Trial (F i)) (n c) : Trial (cmb n F c) := by unfold cmb; /-> ⊢ Trial fun x => ∑ i ∈ range n, c i * F i x -/ fun_prop
lemma cmb_r {F : ℕ → Space → ℝ} (h : ∀ i, Rapid (F i)) (n c) : Rapid (cmb n F c) := by unfold cmb; /-> ⊢ Rapid fun x => ∑ i ∈ range n, c i * F i x -/ fun_prop
lemma ip_cmb {F : ℕ → Space → ℝ} {f} (h : ∀ i, Rapid (F i)) (hf : Rapid f) (n c) : ip (cmb n F c) f = ∑ i ∈ range n, c i * ip (F i) f := by
  simp only [ip, cmb, sum_mul, mul_assoc]; /-> ⊢ ∫ (x : Space), ∑ x_1 ∈ range n, c x_1 * (F x_1 x * f x) = ∑ i ∈ range n, c i * ∫ (x : Space), F i x * f x -/ isplit
lemma ip_cc {F G : ℕ → Space → ℝ} (h : ∀ i, Rapid (F i)) (g : ∀ i, Rapid (G i)) {t t' : ℕ} {n m : ℕ} {X : ℕ → ℕ → ℝ} (e : ∀ i < n, ∀ j < m, ip (F i) (G j) = dl t t' * X i j) (c d) :
    ip (cmb n F c) (cmb m G d) = dl t t' * ∑ j ∈ range m, d j * ∑ i ∈ range n, c i * X i j := by
  rw [ip_comm, ip_cmb g (cmb_r h _ _), mul_sum]; scg j hj
  --> j : ℕ;  hj : j < m  ⊢ d j * ip (G j) (cmb n F c) = dl t t' * (d j * ∑ i ∈ range n, c i * X i j)
  rw [ip_comm, ip_cmb h (g j)]; simp only [mul_sum]; scg i hi; rw [e i hi j hj]; /-> i : ℕ;  hi : i < n  ⊢ d j * (c i * (dl t t' * X i j)) = dl t t' * (d j * (c i * X i j)) -/ ring
def bf (s t i : ℕ) := chi t (eA s (mt t) i) (ez s (mt t) i)
@[fun_prop] lemma bf_t (s t i) : Trial (bf s t i) := chi_t _ (eA_pos ..) _
@[fun_prop] lemma bf_r (s t i) : Rapid (bf s t i) := (bf_t ..).rapid
def vpot (s k : ℕ) (x : Space) := ∑ c ∈ range 3, ∑ j ∈ range (vcnt s k c), vw s k c j * gs |va s c j| (nuz s c) x
lemma gs_abs (a z : ℝ) : Slow (gs |a| z) := gs_s (abs_nonneg _) _
@[fun_prop] lemma vpot_s (s k) : Slow (vpot s k) := Slow.sum _ fun c _ => Slow.sum _ fun j _ => (Slow.const _).mul (gs_abs ..)
def vrad (s c : ℕ) (r : ℝ) := ∑ j ∈ range (vn s c), vc s c j * exp (-|va s c j| * r^2)
lemma vpot_c (s) {c} (h : c < 3) (x) : vpot s c x = vrad s c ‖x-ax (nuz s c)‖ := by
  interval_cases c <;> simp [vpot, sum_range_succ, vcnt, vw, vrad, gs]
lemma vpot_3 (s x) : vpot s 3 x = ∑ c ∈ range 3, vth s c * vrad s c ‖x-ax (nuz s c)‖ := by
  simp [vpot, vcnt, vw, vrad, gs, mul_sum, mul_assoc]
def ac (s k t : ℕ) (a z : ℝ) (x : Space) := (a*(2*mt t+3) + -2*a^2*‖x-ax z‖^2 + vpot s k x) * chi t a z x
def af (s k t i : ℕ) := ac s k t (eA s (mt t) i) (ez s (mt t) i)
@[fun_prop] lemma af_r (s k t i) : Rapid (af s k t i) := by
  have := chi_t t (eA_pos s (mt t) i) (ez s (mt t) i); unfold af ac; /-> this : Trial (chi t (eA s (mt t) i) (ez s (mt t) i))  ⊢ Rapid fun x => (eA s (mt t) i * (2 * ↑(mt t) + 3) + -2 * eA s (mt t) i ^ 2 * ‖x - ax (ez s (mt t) i)‖ ^ 2 + vpot s k x) * chi t (eA s (mt t) i) (ez s (mt t) i) x -/ fun_prop
lemma form_cmb (s k) {t} (ht : t < 9) (n c) {f} (hf : Trial f) : form₁ (vpot s k) (cmb n (bf s t) c) f = ip (cmb n (af s k t) c) f := by
  rw [ip_cmb (af_r s k t) hf.rapid]; unfold cmb
  --> ⊢ form₁ (vpot s k) (fun x => ∑ i ∈ range n, c i * bf s t i x) f = ∑ i ∈ range n, c i * ip (af s k t i) f
  rw [form₁_sum (vpot_s s k).weight _ _ (fun i _ => bf_t ..) hf]; scg i _; congr 1
  --> i : ℕ;  hj✝ : i < n  ⊢ form₁ (vpot s k) (bf s t i) f = ip (af s k t i) f
  refine green₁ [] (vpot_s s k).weight (bf_t ..) hf (by have := af_r s k t i; fun_prop) (fun x _ => ?_) fun x _ => ?_
  --> x : Space;  x✝ : x ∉ []  ⊢ ContDiffAt ℝ 2 (bf s t i) x
  · unfold bf chi hp gs; simp only [nsq]; /-> ⊢ ContDiffAt ℝ 2 (fun x => (∑ x_1 ∈ range (mt t + 1), hco t x_1 * (x.ofLp 0 ^ (mt t - x_1) * x.ofLp 1 ^ x_1)) * rexp (-eA s (mt t) i * (x.ofLp 0 ^ 2 + x.ofLp 1 ^ 2 + (x.ofLp 2 - ez s (mt t) i) ^ 2))) x -/ fun_prop
  --> x : Space;  x✝ : x ∉ []  ⊢ -lap (bf s t i) x / 2 + vpot s k x * bf s t i x = af s k t i x
  · simp only [bf, af, ac, lap_chi ht]; /-> ⊢ -((4 * eA s (mt t) i ^ 2 * ‖x - ax (ez s (mt t) i)‖ ^ 2 - 2 * eA s (mt t) i * (2 * ↑(mt t) + 3)) * chi t (eA s (mt t) i) (ez s (mt t) i) x) / 2 + vpot s k x * chi t (eA s (mt t) i) (ez s (mt t) i) x = (eA s (mt t) i * (2 * ↑(mt t) + 3) + -2 * eA s (mt t) i ^ 2 * ‖x - ax (ez s (mt t) i)‖ ^ 2 + vpot s k x) * chi t (eA s (mt t) i) (ez s (mt t) i) x -/ ring
def Mo (W : Space → ℝ) (d : ℝ) (F : ℝ → ℝ → ℝ) := Slow W ∧ ∀ p > 0, ∀ P, ∫ x, W x * gs p P x = d * F p P
lemma Mo.add {W W' d F F'} (h : Mo W d F) (g : Mo W' d F') : Mo (fun x => W x + W' x) d fun p P => F p P + F' p P :=
  ⟨h.1.add g.1, fun p hp P => by
    --> ⊢ ∫ (x : Space), (fun x => W x + W' x) x * gs p P x = d * (fun p P => F p P + F' p P) p P
    have := h.1; have := g.1; have := gs_t hp P
    --> this✝¹ : Slow W;  this✝ : Slow W';  this : Trial (gs p P)
    simp only [add_mul]; /-> ⊢ ∫ (x : Space), W x * gs p P x + W' x * gs p P x = d * (F p P + F' p P) -/ rw [integral_add (by fun_prop) (by fun_prop), h.2 p hp, g.2 p hp, mul_add]⟩
lemma Mo.mul {W d F} (h : Mo W d F) (s k) : Mo (fun x => W x * vpot s k x) d fun p P => ∑ c ∈ range 3, ∑ j ∈ range (vcnt s k c), vw s k c j * gfac p P |va s c j| (nuz s c) * F (p+|va s c j|) (gctr p P |va s c j| (nuz s c)) :=
  ⟨h.1.mul (vpot_s ..), fun p hp P => by
    --> ⊢ ∫ (x : Space), (fun x => W x * vpot s k x) x * gs p P x = d * (fun p P => ∑ c ∈ range 3, ∑ j ∈ range (vcnt s k c), vw s k c j * gfac p P |va s c j| (nuz s c) * F (p + |va s c j|) (gctr p P |va s c j| (nuz s c))) p P
    have := h.1; have := gs_t hp P
    --> this✝ : Slow W;  this : Trial (gs p P)
    have i (c j) : Integrable fun x => W x * (vw s k c j * gs |va s c j| (nuz s c) x) * gs p P x := by have := gs_abs (va s c j) (nuz s c); /-> this : Slow (gs |va s c j| (nuz s c)) -/ fun_prop
    simp only [vpot, mul_sum, sum_mul]
    --> ⊢ ∫ (x : Space), ∑ x_1 ∈ range 3, ∑ i ∈ range (vcnt s k x_1), W x * (vw s k x_1 i * gs |va s x_1 i| (nuz s x_1) x) * gs p P x = ∑ x ∈ range 3, ∑ i ∈ range (vcnt s k x), d * (vw s k x i * gfac p P |va s x i| (nuz s x) * F (p + |va s x i|) (gctr p P |va s x i| (nuz s x)))
    rw [integral_finsetSum _ fun c _ => integrable_finsetSum _ fun j _ => i c j]; scg c _
    --> c : ℕ;  hj✝ : c < 3
    --> ⊢ ∫ (a : Space), ∑ i ∈ range (vcnt s k c), W a * (vw s k c i * gs |va s c i| (nuz s c) a) * gs p P a = ∑ i ∈ range (vcnt s k c), d * (vw s k c i * gfac p P |va s c i| (nuz s c) * F (p + |va s c i|) (gctr p P |va s c i| (nuz s c)))
    rw [integral_finsetSum _ fun j _ => i c j]; scg j _
    --> j : ℕ;  hj✝ : j < vcnt s k c
    --> ⊢ ∫ (a : Space), W a * (vw s k c j * gs |va s c j| (nuz s c) a) * gs p P a = d * (vw s k c j * gfac p P |va s c j| (nuz s c) * F (p + |va s c j|) (gctr p P |va s c j| (nuz s c)))
    have q : 0 < p+|va s c j| := by positivity
    rw [mul_left_comm d, ← h.2 _ q, ← integral_const_mul]; congr 1; ext x
    --> x : Space
    --> ⊢ W x * (vw s k c j * gs |va s c j| (nuz s c) x) * gs p P x = … * (W x * gs (p + |va s c j|) (gctr p P |va s c j| (nuz s c)) x)
    linear_combination W x * vw s k c j * gs_mul q P (nuz s c) x⟩
lemma Mo.fin {W d F f g} (h : Mo W d F) {a b : ℝ} (ha : 0 < a) (hb : 0 < b) (z w) (e : ∀ x, f x * g x = W x * (gs a z x * gs b w x)) : ip f g = d * (gfac a z b w * F (a+b) (gctr a z b w)) := by
  rw [mul_left_comm, ← h.2 _ (add_pos ha hb), ← integral_const_mul]; /-> ⊢ ip f g = ∫ (a_1 : Space), gfac a z b w * (W a_1 * gs (a + b) (gctr a z b w) a_1) -/ simp only [ip, e, gs_mul (add_pos ha hb), mul_left_comm]
lemma gcore_eq (m) {p a : ℝ} (h : 0 < p+a) (P z) : nrm m/2^m*√π^3 * gcore m p (-p) a (P-z) = gfac p P a z * gbase m (p+a) := by
  have e : -p*a*((P-z)*(P-z))/(p+a) = -(p*a/(p+a))*(P-z)^2 := by ring
  simp only [gcore, gfac, gbase, e, pow_add, pow_mul, sq_sqrt h.le, sqrt_div pi_pos.le, div_pow, mul_pow, one_pow]; /-> ⊢ nrm m / 2 ^ m * √π ^ 3 * (rexp (-(p * a / (p + a)) * (P - z) ^ 2) / ((p + a) ^ m * √(p + a) ^ 3)) = rexp (-(p * a / (p + a)) * (P - z) ^ 2) * (nrm m * (1 / (2 ^ m * (p + a) ^ m)) * (√π ^ 3 / √(p + a) ^ 3)) -/ field_simp
lemma vs2_eq (s k m) {p : ℝ} (h : 0 < p) (P) : vs2 s k m p P = ∑ c ∈ range 3, ∑ j ∈ range (vcnt s k c), vw s k c j * gfac p P |va s c j| (nuz s c) * vs1 s k m (p+|va s c j|) (gctr p P |va s c j| (nuz s c)) := by
  let F (a z b w : ℝ) := gfac p P a z * gfac (p+a) (gctr p P a z) b w * gbase m (p+a+b)
  have fs (a z b w : ℝ) : F |a| z |b| w = F |b| w |a| z := by
    simp only [F, gfac, gctr, ← exp_add]; rw [add_right_comm p |a|]; congr 2; field_simp; /-> ⊢ (p + |b|) * (-(p * |a| * (P - z) ^ 2 * (p + |b| + |a|)) + -(|b| * (p * P + |a| * z - (p + |a|) * w) ^ 2)) = (p + |a|) * (-(p * |b| * (p + |b| + |a|) * (P - w) ^ 2) + -(|a| * (p * P + |b| * w - z * (p + |b|)) ^ 2)) -/ ring
  have fe {a b : ℝ} (ha : 0 ≤ a) (hb : 0 ≤ b) (z w) : (if a+b = 0 then 1 else gfac a z b w) * (nrm m/2^m*√π^3 * gcore m p (-p) (a+b) (P-(if a+b = 0 then 0 else gctr a z b w))) = F a z b w := by
    rw [gcore_eq m (by positivity)]; split_ifs with q
    --> q : a + b = 0  ⊢ 1 * (gfac p P (a + b) 0 * gbase m (p + (a + b))) = F a z b w
    · obtain ⟨rfl, rfl⟩ : a = 0 ∧ b = 0 := ⟨by linarith, by linarith⟩
      --> ⊢ 1 * (gfac p P (0 + 0) 0 * gbase m (p + (0 + 0))) = F 0 z 0 w
      simp [F, gfac]
    --> q : ¬a + b = 0
    --> ⊢ gfac a z b w * (gfac p P (a + b) (gctr a z b w) * gbase m (p + (a + b))) = F a z b w
    · simp only [F, gfac, gctr, ← mul_assoc, ← exp_add, add_assoc]; congr 2; field_simp; /-> ⊢ (-(a * b * (z - w) ^ 2 * (p + (a + b))) + -(p * ((a + b) * P - (a * z + b * w)) ^ 2)) * (p + a) = (a + b) * (-(a * p * (p + (a + b)) * (P - z) ^ 2) + -(b * (p * P + a * z - w * (p + a)) ^ 2)) -/ ring
  have tri (S : Finset (Σ _ : ℕ, ℕ)) (K : (Σ _ : ℕ, ℕ) → ℕ) (G : (Σ _ : ℕ, ℕ) → (Σ _ : ℕ, ℕ) → ℝ) (g : ∀ x y, G x y = G y x) : ∑ x ∈ S, ∑ y ∈ S, (if K y ≤ K x then (if K x = K y then 1 else 2) * G x y else 0) = ∑ x ∈ S, ∑ y ∈ S, G x y := by
    apply mul_left_cancel₀ (two_ne_zero (α := ℝ)); rw [two_mul]; nth_rw 1 [sum_comm]
    --> ⊢ ((∑ y ∈ S, ∑ x ∈ S, …) + ∑ x ∈ S, ∑ y ∈ S, if K y ≤ K x then (if K x = K y then 1 else 2) * G x y else 0) = 2 * ∑ x ∈ S, ∑ y ∈ S, G x y
    simp only [← sum_add_distrib, mul_sum]; refine sum_congr rfl fun x _ => sum_congr rfl fun y _ => ?_
    --> x : (_ : ℕ) × ℕ;  x✝¹ : x ∈ S;  y : (_ : ℕ) × ℕ;  x✝ : y ∈ S
    --> ⊢ ((if K x ≤ K y then (if K y = K x then 1 else 2) * G y x else 0) + …) = 2 * G x y
    rw [g y x]; /-> ⊢ ((if K x ≤ K y then (if K y = K x then 1 else 2) * G x y else 0) + …) = 2 * G x y -/ split_ifs <;> first | omega | ring
  have := tri ((range 3).sigma fun c => range (vcnt s k c)) (fun x => x.1*40+x.2) (fun x y => vw s k x.1 x.2 * vw s k y.1 y.2 * F |va s x.1 x.2| (nuz s x.1) |va s y.1 y.2| (nuz s y.1)) fun x y => by rw [fs]; /-> x y : (_ : ℕ) × ℕ  ⊢ vw s k x.fst x.snd * vw s k y.fst y.snd * F |va s y.fst y.snd| (nuz s y.fst) |va s x.fst x.snd| (nuz s x.fst) = vw s k y.fst y.snd * vw s k x.fst x.snd * F |va s y.fst y.snd| (nuz s y.fst) |va s x.fst x.snd| (nuz s x.fst) -/ ring
  simp only [sum_sigma] at this
  refine Eq.trans ?_ (this.trans ?_)
  --> ⊢ vs2 s k m p P = ∑ x ∈ range 3, ∑ x_1 ∈ range (vcnt s k x), ∑ x_2 ∈ range 3, ∑ x_3 ∈ range (vcnt s k x_2), if x_2 * 40 + x_3 ≤ x * 40 + x_1 then (if x * 40 + x_1 = x_2 * 40 + x_3 then 1 else 2) * (vw s k x x_1 * vw s k x_2 x_3 * F |va s x x_1| (nuz s x) |va s x_2 x_3| (nuz s x_2)) else 0
  · simp only [vs2, mul_sum]; scg c _; scg j _; scg d _; scg l _
    --> c : ℕ;  hj✝³ : c < 3;  j : ℕ;  hj✝² : j < vcnt s k c;  d : ℕ;  hj✝¹ : d < 3;  l : ℕ
    --> hj✝ : l < vcnt s k d
    --> ⊢ (nrm m / 2 ^ m * √π ^ 3 * if d * 40 + l ≤ c * 40 + j then sqc s k c j d l * gcore m p (-p) (sqa s k c j d l) (P - sqz s k c j d l) else 0) = if d * 40 + l ≤ c * 40 + j then (if c * 40 + j = d * 40 + l then 1 else 2) * (vw s k c j * vw s k d l * F |va s c j| (nuz s c) |va s d l| (nuz s d)) else 0
    rw [← fe (abs_nonneg _) (abs_nonneg _)]; unfold sqc sqz sqa; push_cast; split_ifs <;> ring
  --> ⊢ ∑ x ∈ range 3, ∑ x_1 ∈ range (vcnt s k x), ∑ x_2 ∈ range 3, ∑ x_3 ∈ range (vcnt s k x_2), vw s k x x_1 * vw s k x_2 x_3 * F |va s x x_1| (nuz s x) |va s x_2 x_3| (nuz s x_2) = …
  · simp only [vs1, mul_sum, F]; scg c _; scg j _; scg d _; scg l _; /-> c : ℕ;  hj✝³ : c < 3;  j : ℕ;  hj✝² : j < vcnt s k c;  d : ℕ;  hj✝¹ : d < 3;  l : ℕ;  hj✝ : l < vcnt s k d  ⊢ vw s k c j * vw s k d l * (gfac p P |va s c j| (nuz s c) * gfac (p + |va s c j|) (gctr p P |va s c j| (nuz s c)) |va s d l| (nuz s d) * gbase m (p + |va s c j| + |va s d l|)) = … * (vw s k d l * gfac (p + |va s c j|) (gctr p P |va s c j| (nuz s c)) |va s d l| (nuz s d) * gbase m (p + |va s c j| + |va s d l|)) -/ ring
section
variable (A : Ang.Facts) {t t' : ℕ} (ht : t < 9) (ht' : t' < 9) (s k : ℕ)
include A ht ht'
lemma mo (a b z c d w) : Mo (fun x => hp t x * hp t' x * ((a+b*‖x-ax z‖^2) * (c+d*‖x-ax w‖^2))) (dl t t') (gmst (mt t) a b z c d w) :=
  ⟨by have := hp_t t; have := hp_t t'; fun_prop, fun p h P => master A ht ht' _ _ _ _ _ _ h P⟩
lemma mo0 : Mo (fun x => hp t x * hp t' x) (dl t t') fun p _ => gbase (mt t) p := by
  have := mo A ht ht' 1 0 0 1 0 0; unfold gmst at this; /-> this : Mo (fun x => hp t x * hp t' x * ((1 + 0 * ‖x - ax 0‖ ^ 2) * (1 + 0 * ‖x - ax 0‖ ^ 2))) (dl t t') fun p P => have v := 1 / (2 * p); have D := 2 * ↑(mt t) + 3; gbase (mt t) p * ((1 + 0 * (D * v + (P - 0) ^ 2)) * (1 + 0 * (D * v + (P - 0) ^ 2)) + 0 * 0 * (2 * D * v ^ 2 + 4 * v * (P - 0) * (P - 0))) -/ simpa using this
lemma ipS (i j) : ip (bf s t i) (bf s t' j) = dl t t' * mS s (mt t) i j := by
  rw [(mo0 A ht ht').fin (eA_pos s (mt t) i) (eA_pos s (mt t') j) (ez s (mt t) i) (ez s (mt t') j) fun x => by simp only [bf, chi]; /-> x : Space  ⊢ hp t x * gs (eA s (mt t) i) (ez s (mt t) i) x * (hp t' x * gs (eA s (mt t') j) (ez s (mt t') j) x) = hp t x * hp t' x * (gs (eA s (mt t) i) (ez s (mt t) i) x * gs (eA s (mt t') j) (ez s (mt t') j) x) -/ ring]
  --> ⊢ dl t t' * (gfac (eA s (mt t) i) (ez s (mt t) i) (eA s (mt t') j) (ez s (mt t') j) * gbase (mt t) (eA s (mt t) i + eA s (mt t') j)) = dl t t' * mS s (mt t) i j
  by_cases h : t = t' <;> simp [dl, h, mS]
lemma ipH (i) (hi : i < nd s (mt t)) (j) (hj : j < nd s (mt t')) : ip (af s k t i) (bf s t' j) = dl t t' * mH s k (mt t) i j := by
  rw [((mo A ht ht' (eA s (mt t) i*(2*mt t+3)) (-2*eA s (mt t) i^2) (ez s (mt t) i) 1 0 0).add ((mo0 A ht ht').mul s k)).fin (eA_pos s (mt t) i) (eA_pos s (mt t') j) (ez s (mt t) i) (ez s (mt t') j) fun x => by simp only [af, ac, bf, chi]; ring]
  by_cases h : t = t'
  --> h : t = t'  ⊢ (long)
  · subst h; rw [mH, if_pos ⟨hi,hj⟩]; /-> ht' : t < 9;  hj : j < nd s (mt t)  ⊢ (long) -/ rfl
  --> h : ¬t = t'  ⊢ (long)
  · simp [dl, h]
lemma ipH2 {a b : ℝ} (ha : 0 < a) (hb : 0 < b) (z w) : ip (ac s k t a z) (ac s k t' b w) = dl t t' * fH2 s k (mt t) a z b w := by
  have m := mo A ht ht'
  --> m : ∀ (a b z c d w : ℝ), Mo (fun x => hp t x * hp t' x * ((a + b * ‖x - ax z‖ ^ 2) * (c + d * ‖x - ax w‖ ^ 2))) (dl t t') (gmst (mt t) a b z c d w)
  rw [((((m (a*(2*mt t+3)) (-2*a^2) z (b*(2*mt t'+3)) (-2*b^2) w).add ((m (a*(2*mt t+3)) (-2*a^2) z 1 0 0).mul s k)).add ((m (b*(2*mt t'+3)) (-2*b^2) w 1 0 0).mul s k)).add (((mo0 A ht ht').mul s k).mul s k)).fin ha hb z w fun x => by simp only [ac, chi]; ring]
  by_cases h : t = t'
  --> h : t = t'  ⊢ (long)
  · subst h; rw [fH2, vs2_eq _ _ _ (add_pos ha hb)]; /-> ht' : t < 9;  m : ∀ (a b z c d w : ℝ), Mo (fun x => hp t x * hp t x * …) (dl t t) (gmst (mt t) a b z c d w)  ⊢ (long) -/ rfl
  --> h : ¬t = t'  ⊢ (long)
  · simp [dl, h]
end
def orb (s t a : ℕ) := cmb (npr s (mt t)) (bf s t) (gsU s (mt t) a)
def ph (s p : ℕ) := orb s (ot s p) (oa s p)
@[fun_prop] lemma ph_t (s p) : Trial (ph s p) := cmb_t (bf_t _ _) _ _
@[fun_prop] lemma ph_r (s p) : Rapid (ph s p) := (ph_t ..).rapid
lemma ph_on (A : Ang.Facts) (B : Bas.Facts) {s} (hs : s < 4) : ∀ p < nn s, ∀ q < nn s, ∫ y, ph s p y * ph s q y = dl p q := by
  intro p hp q hq
  --> p : ℕ;  hp : p < nn s;  q : ℕ;  hq : q < nn s
  obtain ⟨a, b, c⟩ := B.2.1 s hs p hp
  --> a : ot s p < 7;  b : oa s p < nor s (mt (ot s p));  c : opi s (ot s p) (oa s p) = p
  obtain ⟨a', b', c'⟩ := B.2.1 s hs q hq
  --> a' : ot s q < 7;  b' : oa s q < nor s (mt (ot s q));  c' : opi s (ot s q) (oa s q) = q
  have t9 : ot s p < 9 := by omega
  by_cases h : ot s q = ot s p
  --> h : ot s q = ot s p
  · have := (orbitals_of_gramSchmidt (b := bf s (ot s p)) (M := npr s (mt (ot s p))) (n := nor s (mt (ot s p))) (U := gsU s (mt (ot s p))) (fun _ _ => bf_t ..) (mS s (mt (ot s p))) (oc s (mt (ot s p))) (gsW s (mt (ot s p))) (fun i _ j _ => by simpa [dl, ip] using ipS A t9 t9 s i j) (fun j _ i _ => by rw [gsW]; rfl) (fun i j => by rw [gsU]) (B.1 s hs _ (mt5 t9)).2.2.2).overlap _ b _ (h ▸ b')
    --> this : ∫ (y : Space), combine (npr s (mt (ot s p))) (bf s (ot s p)) (gsU s (mt (ot s p))) (oa s p) y * combine (npr s (mt (ot s p))) (bf s (ot s p)) (gsU s (mt (ot s p))) (oa s q) y = if oa s p = oa s q then 1 else 0
    simp only [ph, h]; refine this.trans (if_congr ⟨fun e => ?_, fun e => by rw [e]⟩ rfl rfl)
    --> e : oa s p = oa s q  ⊢ p = q
    rw [← c, e, ← h, c']
  --> h : ¬ot s q = ot s p
  · refine (ip_cc (bf_r _ _) (bf_r _ _) (fun i _ j _ => ipS A t9 (by omega) s i j) _ _).trans ?_
    --> ⊢ dl (ot s p) (ot s q) * ∑ j ∈ range (npr s (mt (ot s q))), gsU s (mt (ot s q)) (oa s q) j * ∑ i ∈ range (npr s (mt (ot s p))), gsU s (mt (ot s p)) (oa s p) i * mS s (mt (ot s p)) i j = dl p q
    simp [dl, Ne.symm h, show p ≠ q by rintro rfl; /-> hq : p < nn s;  a' : ot s p < 7;  b' : oa s p < nor s (mt (ot s p));  c' : opi s (ot s p) (oa s p) = p;  h : ¬ot s p = ot s p  ⊢ False -/ exact h rfl]
def nuc (s : ℕ) : List (ℝ × Space) := [(nuZ s 0, ax (nuz s 0)), (nuZ s 1, ax (nuz s 1)), (nuZ s 2, ax (nuz s 2))]
lemma axd (a b) : ‖ax a - ax b‖ = |a-b| := by
  rw [← sqrt_sq (norm_nonneg _), nsq]; simp [ax, sqrt_sq_eq_abs]
lemma mol_pot (s x) : (molecule 14 7 (nuc s)).potential x = ∑ i, ∑ j ∈ Iio i, 1/‖x i-x j‖ - ∑ i, ∑ c ∈ range 3, nuZ s c/‖x i-ax (nuz s c)‖ + nurep s := by
  simp only [molecule, coulomb, sum_sub_distrib]; refine congrArg₂ _ ?_ ?_
  --> ⊢ ∑ x_1, ∑ j < x_1, 1 / ‖x x_1 - x j‖ - ∑ x_1, (List.map (fun n => n.1 / ‖x x_1 - n.2‖) (nuc s)).sum = ∑ x_1, ∑ j < x_1, 1 / ‖x x_1 - x j‖ - …
  · simp [nuc, sum_range_succ, add_assoc]
  --> ⊢ nuclearRepulsion (nuc s) = nurep s
  · simp [nuc, nuclearRepulsion, nurep, sum_range_succ, axd, abs_sub_comm]; /-> ⊢ nuZ s 0 * nuZ s 1 / |nuz s 0 - nuz s 1| + nuZ s 0 * nuZ s 2 / |nuz s 0 - nuz s 2| + nuZ s 1 * nuZ s 2 / |nuz s 1 - nuz s 2| = nuZ s 1 * nuZ s 0 / |nuz s 0 - nuz s 1| + (nuZ s 2 * nuZ s 0 / |nuz s 0 - nuz s 2| + nuZ s 2 * nuZ s 1 / |nuz s 1 - nuz s 2|) -/ ring
lemma pm_le {f P B} (h : Minorant 0 4 f P) (c : ∀ i < 9000, B ≤ P (pmesh i) (pmesh (i+1)) 0 + ∑ k ∈ range 4, min 0 (P (pmesh i) (pmesh (i+1)) (k+1))) {r : ℝ} (hr : 0 < r) : B ≤ f r := by
  have z : pmesh 0 = 0 := by simp [pmesh]
  exact Minorant.le (g := pmesh) (by rwa [z]) c (by simp) z.ge hr (by linarith) (.inl (by simp [pmesh]))
end W
end
end

-- Module Cnt
section
noncomputable section
namespace W
open QM Finset
lemma cell {R v : ℝ → ℝ} (hR : Test R) (hv : Continuous v) {a b g h L w : ℝ} (a0 : 0 ≤ a) (ab : a < b) (lo : ∀ r, a ≤ r → r ≤ b → w ≤ v r)
    (c : max (g+g^2+a*((h-g)/(b-a))) (h+h^2+b*((h-g)/(b-a))) ≤ L + 2*min (a^2*w) (b^2*w)) :
    (b*h*R b^2 - a*g*R a^2)/2 ≤ ∫ r in a..b, 1*((r^2*deriv R r^2+L*R r^2)/2)+r^2*v r*R r^2 := by
  have c1 := hR.smooth.continuous; have c2 := hR.smooth.continuous_deriv (by simp)
  --> c1 : Continuous R;  c2 : Continuous (deriv R)
  obtain ⟨s, rfl⟩ : ∃ s, h = g+s*(b-a) := ⟨(h-g)/(b-a), by have := sub_ne_zero.2 ab.ne'; field_simp; /-> this : b - a ≠ 0  ⊢ h = g + (h - g) -/ ring⟩
  --> ⊢ (b * (g + s * (b - a)) * R b ^ 2 - a * g * R a ^ 2) / 2 ≤ …
  rw [add_sub_cancel_left, mul_div_cancel_right₀ _ (sub_ne_zero.2 ab.ne'), max_le_iff] at c
  --> c : g + g ^ 2 + a * s ≤ L + 2 * min (a ^ 2 * w) (b ^ 2 * w) ∧ … + b * s ≤ L + 2 * min (a ^ 2 * w) (b ^ 2 * w)
  have d (r) : HasDerivAt (fun r => r*(g+s*(r-a))*R r^2/2) ((g+s*(r-a)+r*s)*R r^2/2+r*(g+s*(r-a))*R r*deriv R r) r := by
    refine ((((hasDerivAt_id' r).fun_mul ((((hasDerivAt_id' r).sub_const a).const_mul s).const_add g)).fun_mul ((hR.smooth.differentiable (by simp) r).hasDerivAt.fun_pow 2)).div_const 2).congr_deriv ?_
    --> ⊢ ((1 * (g + s * (r - a)) + r * (s * 1)) * R r ^ 2 + r * (g + s * (r - a)) * (↑2 * R r ^ (2 - 1) * deriv R r)) / 2 = … + …
    simp; /-> ⊢ ((g + s * (r - a) + r * s) * R r ^ 2 + r * (g + s * (r - a)) * (2 * R r * deriv R r)) / 2 = … -/ ring
  have := intervalIntegral.integral_eq_sub_of_hasDerivAt (a := a) (b := b) (fun r _ => d r) (Continuous.intervalIntegrable (by fun_prop) _ _)
  --> this : ∫ (y : ℝ) in a..b, (g + s * (y - a) + y * s) * R y ^ 2 / 2 + y * (g + s * (y - a)) * R y * deriv R y = b * (g + s * (b - a)) * R b ^ 2 / 2 - a * (g + s * (a - a)) * R a ^ 2 / 2
  refine le_trans (le_of_eq (Eq.trans (by ring) this.symm)) (intervalIntegral.integral_mono_on ab.le (Continuous.intervalIntegrable (by fun_prop) _ _) (Continuous.intervalIntegrable (by fun_prop) _ _) fun r ⟨p, q⟩ => ?_)
  --> r : ℝ;  x✝ : r ∈ Set.Icc a b;  p : a ≤ r;  q : r ≤ b
  --> ⊢ (g + s * (r - a) + r * s) * R r ^ 2 / 2 + r * (g + s * (r - a)) * R r * deriv R r ≤ …
  have m : min (a^2*w) (b^2*w) ≤ r^2*v r := by
    refine le_trans ?_ (mul_le_mul_of_nonneg_left (lo r p q) (sq_nonneg r))
    --> ⊢ min (a ^ 2 * w) (b ^ 2 * w) ≤ r ^ 2 * w
    rcases le_total 0 w with z | z
    --> z : 0 ≤ w
    · exact min_le_of_left_le (by gcongr)
    --> z : w ≤ 0
    · exact min_le_of_right_le (mul_le_mul_of_nonpos_right (by nlinarith) z)
  have k : g+s*(r-a)+(g+s*(r-a))^2+r*s ≤ L+2*min (a^2*w) (b^2*w) := by
    have p := sub_nonneg.2 p; have q := sub_nonneg.2 q; have z := sub_pos.2 ab
    --> p : 0 ≤ r - a;  q : 0 ≤ b - r;  z : 0 < b - a
    apply le_of_mul_le_mul_left _ z
    --> ⊢ (b - a) * (g + s * (r - a) + (g + s * (r - a)) ^ 2 + r * s) ≤ (b - a) * (L + 2 * min (a ^ 2 * w) (b ^ 2 * w))
    linarith [mul_le_mul_of_nonneg_left c.1 q, mul_le_mul_of_nonneg_left c.2 p, show 0 ≤ (b-a)*(r-a)*(b-r)*s^2 by positivity]
  linarith [sq_nonneg (r*deriv R r-(g+s*(r-a))*R r), mul_le_mul_of_nonneg_right k (sq_nonneg (R r)), mul_le_mul_of_nonneg_right m (sq_nonneg (R r))]
lemma count {v : ℝ → ℝ} (hv : Continuous v) (z : Space) (n : ℕ) (r w : ℕ → ℝ) (g ga : ℕ → ℕ → ℝ) (nod : ℕ → ℕ → ℕ) (K : ℕ)
    (r0 : r 0 = 0) (rm : ∀ i < n, r i < r (i+1)) (rp : ∀ i, 0 ≤ r i) (lo : ∀ i x, r i ≤ x → x ≤ r (i+1) → w i ≤ v x) (tl : ∀ x, r n ≤ x → 0 ≤ v x)
    (hg : ∀ l i, nod l i = 0 → ga l i = g l i)
    (c : ∀ l < 6, 0 ≤ g l n ∧ ∀ i < n, max (ga l i+ga l i^2+r i*((g l (i+1)-ga l i)/(r (i+1)-r i))) (g l (i+1)+g l (i+1)^2+r (i+1)*((g l (i+1)-ga l i)/(r (i+1)-r i))) ≤ (l:ℝ)*(l+1) + 2*min (r i^2*w i) (r (i+1)^2*w i))
    (n5 : ∀ i < n, nod 5 i = 0) (hK : ∑ l ∈ range 5, (2*l+1) * ∑ i ∈ range n, (if nod l i = 0 then 0 else 1) ≤ K) :
    IndexLE Test (fun f => form₁ (fun x => v ‖x-z‖) f f) K := by
  have rad (l) (hl : l < 6) (R) (hR : Test R) (h0 : ∀ i < n, nod l i ≠ 0 → R (r i) = 0) : 0 ≤ radialEnergy (fun _ => 1) v l R := by
    have c1 := hR.smooth.continuous; have c2 := hR.smooth.continuous_deriv (by simp)
    --> c1 : Continuous R;  c2 : Continuous (deriv R)
    let F (r : ℝ) := 1*((r^2*deriv R r^2+l*(l+1)*R r^2)/2)+r^2*v r*R r^2
    have I : Integrable F := Continuous.integrable_of_hasCompactSupport (by fun_prop) (HasCompactSupport.intro (hR.compact.union hR.compact.deriv) fun x hx => by
      --> x : ℝ;  hx : x ∉ tsupport R ∪ tsupport (deriv R)  ⊢ F x = 0
      rw [Set.mem_union, not_or] at hx; /-> hx : x ∉ tsupport R ∧ x ∉ tsupport (deriv R) -/ simp [F, image_eq_zero_of_notMem_tsupport hx.1, image_eq_zero_of_notMem_tsupport hx.2])
    have k : ∀ k ≤ n, r k*g l k*R (r k)^2/2 ≤ ∫ x in 0..r k, F x := by
      intro k; induction k with
      --> ⊢ 0 ≤ n → r 0 * g l 0 * R (r 0) ^ 2 / 2 ≤ ∫ (x : ℝ) in 0..r 0, F x
      | zero => simp [r0]
      | succ k ih =>
        --> k : ℕ;  ih : k ≤ n → r k * g l k * R (r k) ^ 2 / 2 ≤ ∫ (x : ℝ) in 0..r k, F x
        --> ⊢ k + 1 ≤ n → r (k + 1) * g l (k + 1) * R (r (k + 1)) ^ 2 / 2 ≤ ∫ (x : ℝ) in 0..r (k + 1), F x
        intro h
        --> h : k + 1 ≤ n
        have a := cell hR hv (rp k) (rm k h) (lo k) ((c l hl).2 k h)
        --> a : (r (k + 1) * g l (k + 1) * R (r (k + 1)) ^ 2 - r k * ga l k * R (r k) ^ 2) / 2 ≤ ∫ (r : ℝ) in r k..r (k + 1), 1 * ((r ^ 2 * deriv R r ^ 2 + ↑l * (↑l + 1) * R r ^ 2) / 2) + r ^ 2 * v r * R r ^ 2
        have b : r k*ga l k*R (r k)^2 = r k*g l k*R (r k)^2 := by
          by_cases q : nod l k = 0
          --> q : nod l k = 0
          · rw [hg _ _ q]
          --> q : ¬nod l k = 0
          · simp [h0 k h q]
        rw [← intervalIntegral.integral_add_adjacent_intervals (b := r k) I.intervalIntegrable I.intervalIntegrable]
        --> ⊢ … ≤ (∫ (x : ℝ) in 0..r k, F x) + ∫ (x : ℝ) in r k..r (k + 1), F x
        exact le_trans (by linarith) (add_le_add (ih (by omega)) a)
    change 0 ≤ ∫ x in Set.Ioi 0, F x
    rw [← intervalIntegral.integral_interval_add_Ioi (b := r n) I.integrableOn I.integrableOn]
    --> ⊢ 0 ≤ (∫ (x : ℝ) in 0..r n, F x) + ∫ (x : ℝ) in Set.Ioi (r n), F x ∂volume
    refine add_nonneg (le_trans (by have := rp n; have := (c l hl).1; positivity) (k n le_rfl)) (setIntegral_nonneg measurableSet_Ioi fun x hx => ?_)
    --> x : ℝ;  hx : x ∈ Set.Ioi (r n)  ⊢ 0 ≤ F x
    have := tl x (le_of_lt hx); simp only [F]; /-> this : 0 ≤ v x  ⊢ 0 ≤ 1 * ((x ^ 2 * deriv R x ^ 2 + ↑l * (↑l + 1) * R x ^ 2) / 2) + x ^ 2 * v x * R x ^ 2 -/ positivity
  --> rad : ∀ l < 6, ∀ (R : ℝ → ℝ), Test R → (∀ i < n, nod l i ≠ 0 → R (r i) = 0) → 0 ≤ radialEnergy (fun x => 1) v l R
  refine IndexLE.of_conditions (isL2Form_form₁ (v := fun _ => 0) (by fun_prop)).test.1.1 ((range 5).sigma fun l => Icc (-l : ℤ) l ×ˢ {i ∈ range n | nod l i ≠ 0}) (fun p f => partialWave z p.1 p.2.1 f (r p.2.2)) ?_ (le_trans (le_of_eq ?_) hK) fun f hf h => ?_
  --> ⊢ ∀ a ∈ (range 5).sigma fun l => Icc (-↑l) ↑l ×ˢ {i ∈ range n | nod l i ≠ 0}, LinearOn Test fun f => partialWave z a.fst a.snd.1 f (r a.snd.2)
  · intro p _ t f g hf hg
    --> hg✝ : ∀ (l i : ℕ), nod l i = 0 → ga l i = g✝ l i
    --> c : ∀ l < 6, 0 ≤ g✝ l n ∧ ∀ i < n, max (ga l i + ga l i ^ 2 + r i * ((g✝ l (i + 1) - ga l i) / (r (i + 1) - r i))) (g✝ l (i + 1) + g✝ l (i + 1) ^ 2 + r (i + 1) * ((g✝ l (i + 1) - ga l i) / (r (i + 1) - r i))) ≤ …
    --> p : (_ : ℕ) × ℤ × ℕ;  a✝ : p ∈ (range 5).sigma fun l => Icc (-↑l) ↑l ×ˢ {i ∈ range n | nod l i ≠ 0}
    --> t : ℝ;  f g : Space → ℝ;  hf : Test f;  hg : Test g
    --> ⊢ (fun f => partialWave z p.fst p.snd.1 f (r p.snd.2)) (t • f + g) = t * (fun f => partialWave z p.fst p.snd.1 f (r p.snd.2)) f + (fun f => partialWave z p.fst p.snd.1 f (r p.snd.2)) g
    have I {f : Space → ℝ} (hf : Test f) : Integrable (fun ω => solidHarmonic p.1 p.2.1 ω * f (z + r p.2.2 • ω)) solidAngle := by
      have := hf.smooth.continuous; /-> this : Continuous f -/ exact integrable_solidAngle (by fun_prop)
    simp only [partialWave, Pi.add_apply, Pi.smul_apply, smul_eq_mul, mul_add, mul_left_comm _ t]
    --> ⊢ ∫ (ω : Space), t * (solidHarmonic p.fst p.snd.1 ω * f (z + r p.snd.2 • ω)) + solidHarmonic p.fst p.snd.1 ω * g (z + r p.snd.2 • ω) ∂solidAngle = t * ∫ (ω : Space), solidHarmonic p.fst p.snd.1 ω * f (z + r p.snd.2 • ω) ∂solidAngle + ∫ (ω : Space), solidHarmonic p.fst p.snd.1 ω * g (z + r p.snd.2 • ω) ∂solidAngle
    rw [integral_add ((I hf).const_mul _) (I hg), integral_const_mul]
  --> ⊢ #((range 5).sigma fun l => Icc (-↑l) ↑l ×ˢ {i ∈ range n | nod l i ≠ 0}) = ∑ l ∈ range 5, (2 * l + 1) * ∑ i ∈ range n, if nod l i = 0 then 0 else 1
  · rw [card_sigma]; refine sum_congr rfl fun l _ => ?_
    --> l : ℕ;  x✝ : l ∈ range 5
    --> ⊢ #(Icc (-↑l) ↑l ×ˢ {i ∈ range n | nod l i ≠ 0}) = (2 * l + 1) * ∑ i ∈ range n, if nod l i = 0 then 0 else 1
    rw [card_product, card_filter, Int.card_Icc]; congr 1
    --> ⊢ (↑l + 1 - -↑l).toNat = 2 * l + 1
    · omega
    --> ⊢ (∑ i ∈ range n, if nod l i ≠ 0 then 1 else 0) = ∑ i ∈ range n, if nod l i = 0 then 0 else 1
    · simp only [ite_not]
  --> f : Space → ℝ;  hf : Test f
  --> h : ∀ a ∈ (range 5).sigma fun l => Icc (-↑l) ↑l ×ˢ {i ∈ range n | nod l i ≠ 0}, partialWave z a.fst a.snd.1 f (r a.snd.2) = 0
  --> ⊢ 0 ≤ form₁ (fun x => v ‖x - z‖) f f
  · refine le_trans (sum_nonneg fun l hl => sum_nonneg fun m hm => rad l (by simp at hl; omega) _ (test_partialWave hf z l m) fun i hi q => h ⟨l,m,i⟩ (mem_sigma.2 ⟨hl, mem_product.2 ⟨hm, by simp [hi, q]⟩⟩))
      ((sum_radialEnergy_le z 5 hf (by simp) continuous_const.locallyIntegrable (Continuous.locallyIntegrable (by fun_prop)) measurable_const hv.measurable fun R hR => rad 5 (by simp) R hR fun i hi q => (q (n5 i hi)).elim).trans_eq ?_)
    --> ⊢ ∫ (x : Space), 1 * (gradSq f x / 2) + v ‖x - z‖ * f x ^ 2 = form₁ (fun x => v ‖x - z‖) f f
    simp only [form₁, gradSq, one_mul, sum_div, sq]
end W
end
end

-- Module One
def One.Facts : Prop :=
  (∀ «s» : ℕ, «s» < (2 : ℕ) → (∀ «c» : ℕ, «c» < (3 : ℕ) → ((∀ «i» : ℕ, «i» < (Numerics.«NR») → ((Numerics.«rmesh» «i») < (Numerics.«rmesh» («i» + (1 : ℕ))))) ∧ (((0 : ℝ) ≤ (∑ «j» ∈ Finset.range (Numerics.«vn» «s» «c»), (if ((Numerics.«va» «s» «c» «j») = (0 : ℝ)) then … (the rest restates the numerics in Lean)
section
noncomputable section
namespace W
open QM Finset Numerics Real
local notation "mt" => Numerics.mt
lemma emono (c a : ℝ) {r x R : ℝ} (h : 0 ≤ r) (p : r ≤ x) : (c ≤ 0 → c*exp (-|a| * r^2) ≤ c*exp (-|a| * x^2)) ∧ (x ≤ R → 0 ≤ c → c*exp (-|a| * R^2) ≤ c*exp (-|a| * x^2)) := by
  have := h.trans p
  --> this : 0 ≤ x
  simp only [neg_mul]
  --> ⊢ (c ≤ 0 → c * rexp (-(|a| * r ^ 2)) ≤ c * rexp (-(|a| * x ^ 2))) ∧ (x ≤ R → 0 ≤ c → c * rexp (-(|a| * R ^ 2)) ≤ c * rexp (-(|a| * x ^ 2)))
  exact ⟨fun q => mul_le_mul_of_nonpos_left (by gcongr) q, fun q _ => by gcongr⟩
lemma idx (O : One.Facts) {s c} (hs : s < 2) (hc : c < 3) : IndexLE Trial (fun f => form₁ (vpot s c) f f) (∑ t ∈ range 9, nneg s c (mt t)) := by
  obtain ⟨a, b, d, e, f⟩ := O.1 s hs c hc
  --> a : ∀ i < NR, rmesh i < rmesh (i + 1)
  --> b : 0 ≤ ∑ j ∈ range (vn s c), if va s c j = 0 then vc s c j else min 0 (vc s c j * rexp (-|va s c j| * rmesh NR ^ 2))
  --> d : ∀ l < 6, 0 ≤ rsg s c l NR ∧ ∀ i < NR, rcell (rmesh i) (rmesh (i + 1)) (rsa s c l i) (rsg s c l (i + 1)) ≤ ↑l * (↑l + 1) + 2 * min (rmesh i ^ 2 * vlow s c i) (rmesh (i + 1) ^ 2 * vlow s c i)
  --> e : ∀ i < NR, rnod s c 5 i = 0
  --> f : (∑ l ∈ range 5, (2 * l + 1) * ∑ i ∈ range NR, if rnod s c l i = 0 then 0 else 1) ≤ ∑ t ∈ range 9, nneg s c (mt t)
  have rp (i) : 0 ≤ rmesh i := by unfold rmesh; /-> ⊢ 0 ≤ if i < 30000 then ↑i / 30000 * rexp (↑i / 7500) * (↑i / ↑(i + 1500)) ^ 3 else 47.2 * rexp (↑(i - 30000) / 30) -/ split_ifs <;> positivity
  have := count (v := vrad s c) (by unfold vrad; fun_prop) (ax (nuz s c)) NR rmesh (vlow s c) (rsg s c) (rsa s c) (rnod s c) _ (by simp [rmesh]) a rp
    (fun i x p q => sum_le_sum fun j _ => by
      --> i : ℕ;  x : ℝ;  p : rmesh i ≤ x;  q : x ≤ rmesh (i + 1);  j : ℕ;  x✝ : j ∈ range (vn s c)
      --> ⊢ min (vc s c j * rexp (-|va s c j| * rmesh i ^ 2)) (vc s c j * rexp (-|va s c j| * rmesh (i + 1) ^ 2)) ≤ vc s c j * rexp (-|va s c j| * x ^ 2)
      rcases le_total (vc s c j) 0 with z | z
      --> z : vc s c j ≤ 0
      · exact min_le_of_left_le ((emono _ _ (R := 0) (rp i) p).1 z)
      --> z : 0 ≤ vc s c j
      · exact min_le_of_right_le ((emono _ _ (rp i) p).2 q z))
    (fun x p => b.trans (sum_le_sum fun j _ => by
      --> x : ℝ;  p : rmesh NR ≤ x;  j : ℕ;  x✝ : j ∈ range (vn s c)
      --> ⊢ (if va s c j = 0 then vc s c j else min 0 (vc s c j * rexp (-|va s c j| * rmesh NR ^ 2))) ≤ vc s c j * rexp (-|va s c j| * x ^ 2)
      split_ifs with h
      --> h : va s c j = 0  ⊢ vc s c j ≤ vc s c j * rexp (-|va s c j| * x ^ 2)
      · simp [h]
      --> h : ¬va s c j = 0
      --> ⊢ min 0 (vc s c j * rexp (-|va s c j| * rmesh NR ^ 2)) ≤ vc s c j * rexp (-|va s c j| * x ^ 2)
      rcases le_total (vc s c j) 0 with z | z
      --> z : vc s c j ≤ 0
      · exact min_le_of_right_le ((emono _ _ (R := 0) (rp _) p).1 z)
      --> z : 0 ≤ vc s c j
      · exact min_le_of_left_le (by positivity))) (fun l i h => by simp [rsa, h]) d e f
  --> this : IndexLE Test (fun f => form₁ (fun x => vrad s c ‖x - ax (nuz s c)‖) f f) (∑ t ∈ range 9, nneg s c (mt t))
  simp only [← vpot_c s hc] at this
  --> this : IndexLE Test (fun f => form₁ (fun x => vpot s c x) f f) (∑ t ∈ range 9, nneg s c (mt t))
  simpa [FewBelow] using fewBelow_trial (ρ := 0) (vpot_s s c).weight (by simpa [FewBelow] using this)
def cv (s t : ℕ) (w : ℕ → ℝ) := cmb (nd s (mt t)) (bf s t) w
def av (s k t : ℕ) (w : ℕ → ℝ) := cmb (nd s (mt t)) (af s k t) w
def mix (s k t : ℕ) (p w : ℕ → ℝ) (x : Space) := av s k t p x + cv s t w x
lemma cv_t (s t w) : Trial (cv s t w) := cmb_t (bf_t _ _) _ _
lemma cv_r (s t w) : Rapid (cv s t w) := (cv_t ..).rapid
lemma av_r (s k t w) : Rapid (av s k t w) := cmb_r (af_r _ _ _) _ _
lemma mix_r (s k t p w) : Rapid (mix s k t p w) := (av_r ..).add (cv_r ..)
lemma ip_mix (s k t p w) {f} (hf : Rapid f) : ip (mix s k t p w) f = ip (av s k t p) f + ip (cv s t w) f := by
  have := av_r s k t p; have := cv_r s t w; simp only [ip, mix, add_mul]; /-> this✝ : Rapid (av s k t p);  this : Rapid (cv s t w)  ⊢ ∫ (x : Space), av s k t p x * f x + cv s t w x * f x = (∫ (x : Space), av s k t p x * f x) + ∫ (x : Space), cv s t w x * f x -/ isplit
lemma ip_cv (s t w) {f} (hf : Rapid f) : ip (cv s t w) f = ∑ i ∈ range (nd s (mt t)), w i * ip (bf s t i) f := ip_cmb (bf_r _ _) hf _ _
lemma ip_nn (f) : 0 ≤ ip f f := integral_nonneg fun _ => mul_self_nonneg _
lemma ip_cs {f g} (hf : Rapid f) (hg : Rapid g) : ip f g^2 ≤ ip f f * ip g g := by
  simpa only [ip, sq] using cauchy_schwarz (μ := volume) (f := f) (g := g) (Decays₂.memLp (by fun_prop)) (Decays₂.memLp (by fun_prop))
lemma dl_eq {t t' : ℕ} {a b : ℝ} (h : t = t' → a = b) : dl t t' * a = dl t t' * b := by by_cases q : t = t' <;> simp [dl, q, h]
lemma dl_sum {t n} (h : t < n) (F : ℕ → ℝ) : ∑ u ∈ range n, dl t u * F u = F t := by simp [dl, h]
lemma dl_c (t u) : dl t u = dl u t := by simp only [dl, eq_comm]
section
variable (A : Ang.Facts) {t t' : ℕ} (ht : t < 9) (ht' : t' < 9) (s k : ℕ)
include A ht ht'
lemma cv_cv (p q) : ip (cv s t p) (cv s t' q) = dl t t' * ∑ j ∈ range (nd s (mt t')), q j * ∑ i ∈ range (nd s (mt t)), p i * mS s (mt t) i j :=
  ip_cc (bf_r _ _) (bf_r _ _) (fun i _ j _ => ipS A ht ht' s i j) _ _
lemma av_cv (p q) : ip (av s k t p) (cv s t' q) = dl t t' * ∑ j ∈ range (nd s (mt t')), q j * ∑ i ∈ range (nd s (mt t)), p i * mH s k (mt t) i j :=
  ip_cc (af_r _ _ _) (bf_r _ _) (ipH A ht ht' s k) _ _
lemma mix_cv (p w q) : ip (mix s k t p w) (cv s t' q) = dl t t' * ∑ j ∈ range (nd s (mt t')), q j * ∑ i ∈ range (nd s (mt t)), (p i * mH s k (mt t) i j + w i * mS s (mt t) i j) := by
  simp only [ip_mix _ _ _ _ _ (cv_r ..), av_cv A ht ht', cv_cv A ht ht', sum_add_distrib, mul_add]
lemma mix_mix (p w p' q) : ip (mix s k t p w) (mix s k t' p' q) = dl t t' * ∑ j ∈ range (nd s (mt t')), (p' j * ∑ i ∈ range (nd s (mt t)), (p i * mH2 s k (mt t) i j + w i * mH s k (mt t) j i) + q j * ∑ i ∈ range (nd s (mt t)), (p i * mH s k (mt t) i j + w i * mS s (mt t) i j)) := by
  rw [ip_comm, ip_mix _ _ _ _ _ (mix_r ..), ip_comm, ip_comm (cv _ _ _), mix_cv A ht ht', ip_mix _ _ _ _ _ (av_r ..)]
  --> ⊢ ip (av s k t p) (av s k t' p') + ip (cv s t w) (av s k t' p') + dl t t' * ∑ j ∈ range (nd s (mt t')), … = dl t t' * ∑ j ∈ range (nd s (mt t')), (p' j * ∑ i ∈ range (nd s (mt t)), (p i * mH2 s k (mt t) i j + w i * mH s k (mt t) j i) + q j * ∑ i ∈ range (nd s (mt t)), (p i * mH s k (mt t) i j + w i * mS s (mt t) i j))
  simp only [av, cv]
  --> ⊢ ip (cmb (nd s (mt t)) (af s k t) p) (cmb (nd s (mt t')) (af s k t') p') + ip (cmb (nd s (mt t)) (bf s t) w) (cmb (nd s (mt t')) (af s k t') p') + … = …
  rw [ip_cc (t := t) (t' := t') (X := mH2 s k (mt t)) (af_r _ _ _) (af_r _ _ _), ip_cc (t := t) (t' := t') (X := fun i j => mH s k (mt t) j i) (bf_r _ _) (af_r _ _ _)]
  --> ⊢ dl t t' * ∑ j ∈ range (nd s (mt t')), p' j * ∑ i ∈ range (nd s (mt t)), p i * mH2 s k (mt t) i j + dl t t' * ∑ j ∈ range (nd s (mt t')), p' j * ∑ i ∈ range (nd s (mt t)), w i * mH s k (mt t) j i + … = …
  · simp only [sum_add_distrib, mul_add]
  --> ⊢ ∀ i < nd s (mt t), ∀ j < nd s (mt t'), ip (bf s t i) (af s k t' j) = dl t t' * mH s k (mt t) j i
  · intro i hi j hj; rw [ip_comm, ipH A ht' ht s k j hj i hi, dl_c]; /-> i : ℕ;  hi : i < nd s (mt t);  j : ℕ;  hj : j < nd s (mt t')  ⊢ dl t t' * mH s k (mt t') j i = dl t t' * mH s k (mt t) j i -/ exact dl_eq (by rintro rfl; /-> ht' : t < 9;  hj : j < nd s (mt t)  ⊢ mH s k (mt t) j i = mH s k (mt t) j i -/ rfl)
  --> ⊢ ∀ i < nd s (mt t), ∀ j < nd s (mt t'), ip (af s k t i) (af s k t' j) = dl t t' * mH2 s k (mt t) i j
  · intro i hi j hj; unfold mH2 af; split_ifs with h
    --> i : ℕ;  hi : i < nd s (mt t);  j : ℕ;  hj : j < nd s (mt t');  h : j ≤ i
    --> ⊢ ip (ac s k t (eA s (mt t) i) (ez s (mt t) i)) (ac s k t' (eA s (mt t') j) (ez s (mt t') j)) = dl t t' * tH2 s k (mt t) i j
    · rw [ipH2 A ht ht' s k (eA_pos ..) (eA_pos ..)]; /-> ⊢ dl t t' * fH2 s k (mt t) (eA s (mt t) i) (ez s (mt t) i) (eA s (mt t') j) (ez s (mt t') j) = dl t t' * tH2 s k (mt t) i j -/ exact dl_eq (by rintro rfl; /-> ht' : t < 9;  hj : j < nd s (mt t)  ⊢ fH2 s k (mt t) (eA s (mt t) i) (ez s (mt t) i) (eA s (mt t) j) (ez s (mt t) j) = tH2 s k (mt t) i j -/ simp [tH2, hi, h])
    --> i : ℕ;  hi : i < nd s (mt t);  j : ℕ;  hj : j < nd s (mt t');  h : ¬j ≤ i
    --> ⊢ ip (ac s k t (eA s (mt t) i) (ez s (mt t) i)) (ac s k t' (eA s (mt t') j) (ez s (mt t') j)) = dl t t' * tH2 s k (mt t) j i
    · rw [ip_comm, ipH2 A ht' ht s k (eA_pos ..) (eA_pos ..), dl_c]; /-> ⊢ dl t t' * fH2 s k (mt t') (eA s (mt t') j) (ez s (mt t') j) (eA s (mt t) i) (ez s (mt t) i) = dl t t' * tH2 s k (mt t) j i -/ exact dl_eq (by rintro rfl; /-> ht' : t < 9;  hj : j < nd s (mt t)  ⊢ fH2 s k (mt t) (eA s (mt t) j) (ez s (mt t) j) (eA s (mt t) i) (ez s (mt t) i) = tH2 s k (mt t) j i -/ simp [tH2, hj, show i ≤ j by omega])
end
def gf (s t a : ℕ) := cv s t (gco s (mt t) a)
def el (s t : ℕ) (f : Space → ℝ) (a : ℕ) := ip (gf s t a) f
lemma el_sum (s t) {f} (hf : Rapid f) (n) (w : ℕ → ℝ) : ∑ i ∈ range (nd s (mt t)), (∑ a ∈ range n, w a * gco s (mt t) a i) * ip (bf s t i) f = ∑ a ∈ range n, w a * el s t f a := by
  simp only [el, gf, ip_cv _ _ _ hf, sum_mul, mul_sum, mul_assoc]; /-> ⊢ ∑ x ∈ range (nd s (mt t)), ∑ x_1 ∈ range n, w x_1 * (gco s (mt t) x_1 x * ip (bf s t x) f) = ∑ x ∈ range n, ∑ i ∈ range (nd s (mt t)), w x * (gco s (mt t) x i * ip (bf s t i) f) -/ exact sum_comm
lemma blk (K : ℕ → ℕ) (c : ℕ → ℕ → ℝ) {Q : ℕ → ℕ → ℕ → ℕ → ℝ} {X : ℕ → ℕ → ℕ → ℝ} (h : ∀ t < 9, ∀ u < 9, ∀ a b, Q t a u b = dl t u * X t a b) :
    ∑ t ∈ range 9, ∑ a ∈ range (K t), ∑ u ∈ range 9, ∑ b ∈ range (K u), c t a * Q t a u b * c u b = ∑ t ∈ range 9, quad (K t) (X t) (c t) := by
  scg t ht; unfold quad; scg a _
  --> t : ℕ;  ht : t < 9;  a : ℕ;  hj✝ : a < K t
  --> ⊢ ∑ u ∈ range 9, ∑ b ∈ range (K u), c t a * Q t a u b * c u b = ∑ j ∈ range (K t), c t a * X t a j * c t j
  rw [sum_eq_single_of_mem t (mem_range.2 ht) fun u hu n => by simp [h t ht u (mem_range.1 hu), dl, n.symm]]; /-> ⊢ ∑ b ∈ range (K t), c t a * Q t a t b * c t b = ∑ j ∈ range (K t), c t a * X t a j * c t j -/ simp [h t ht t ht, dl]
lemma stage1 (A : Ang.Facts) (O : One.Facts) {s c} (hs : s < 2) (hc : c < 3) {f} (hf : Trial f) :
    0 ≤ form₁ (vpot s c) f f + 2 * ((∑ t ∈ range 9, ∑ a ∈ range (nneg s c (mt t)), res1 s c (mt t) a) * ip f f + ∑ t ∈ range 9, ∑ j ∈ range (nneg s c (mt t)), (∑ a ∈ range (ng s (mt t)), wng s c (mt t) j a * el s t f a)^2) := by
  have fc {t} (ht : t < 9) (w) {f} (hf : Trial f) : form₁ (vpot s c) (cv s t w) f = ip (av s c t w) f := form_cmb s c ht _ _ hf
  refine (finrank_le (isL2Form_form₁ (vpot_s s c).weight).1 ((range 9).sigma fun t => range (nneg s c (mt t))) (by simpa using idx O hs hc) (fun p => cv s p.1 (ung s c (mt p.1) p.2)) (fun _ _ => cv_t ..) (fun x => ?_) f hf).trans (add_le_add le_rfl ?_)
  --> x : (_ : ℕ) × ℕ → ℝ
  --> ⊢ ∑ i ∈ (range 9).sigma fun t => range (nneg s c (mt t)), ∑ j ∈ (range 9).sigma fun t => range (nneg s c (mt t)), x i * form₁ (vpot s c) (cv s i.fst (ung s c (mt i.fst) i.snd)) (cv s j.fst (ung s c (mt j.fst) j.snd)) * x j + ∑ i ∈ (range 9).sigma fun t => range (nneg s c (mt t)), x i ^ 2 ≤ 0
  · simp only [sum_sigma]
    --> ⊢ ∑ x_1 ∈ range 9, ∑ x_2 ∈ range (nneg s c (mt x_1)), ∑ x_3 ∈ range 9, ∑ x_4 ∈ range (nneg s c (mt x_3)), x ⟨x_1, x_2⟩ * form₁ (vpot s c) (cv s x_1 (ung s c (mt x_1) x_2)) (cv s x_3 (ung s c (mt x_3) x_4)) * x ⟨x_3, x_4⟩ + ∑ a ∈ range 9, ∑ s ∈ range (nneg s c (mt a)), x ⟨a, s⟩ ^ 2 ≤ 0
    rw [blk (fun t => nneg s c (mt t)) (fun t a => x ⟨t,a⟩) (X := fun t a b => ∑ j ∈ range (nd s (mt t)), ung s c (mt t) b j * uH s c (mt t) a j) fun t ht u hu a b => by rw [fc ht _ (cv_t ..), av_cv A ht hu]; exact dl_eq (by rintro rfl; rfl), ← sum_add_distrib]
    --> ⊢ ∑ x_1 ∈ range 9, ((quad (nneg s c (mt x_1)) (fun a b => ∑ j ∈ range (nd s (mt x_1)), ung s c (mt x_1) b j * uH s c (mt x_1) a j) fun a => x ⟨x_1, a⟩) + ∑ s ∈ range (nneg s c (mt x_1)), x ⟨x_1, s⟩ ^ 2) ≤ 0
    refine sum_nonpos fun t ht => ?_
    --> t : ℕ;  ht : t ∈ range 9
    --> ⊢ (quad (nneg s c (mt t)) (fun a b => ∑ j ∈ range (nd s (mt t)), ung s c (mt t) b j * uH s c (mt t) a j) fun a => x ⟨t, a⟩) + ∑ s ∈ range (nneg s c (mt t)), x ⟨t, s⟩ ^ 2 ≤ 0
    have := quad_nonneg (O.2.1 s hs c hc _ (mt5 (mem_range.1 ht))) fun a => x ⟨t,a⟩
    --> this : 0 ≤ quad (nneg s c (mt t)) (fun a b => -∑ j ∈ range (nd s (mt t)), ung s c (mt t) b j * uH s c (mt t) a j - if a = b then 1 else 0) fun a => x ⟨t, a⟩
    try simp only [Nat.cast_zero, Nat.cast_one] at this
    rw [quad_sub, quad_neg, quad_diagonal] at this; simp only [one_mul] at this; /-> this : 0 ≤ (-quad (nneg s c (mt t)) (fun a b => …) fun a => x ⟨t, a⟩) - ∑ x_1 ∈ range (nneg s c (mt t)), x ⟨t, x_1⟩ ^ 2 -/ linarith
  --> ⊢ ∑ i ∈ (range 9).sigma fun t => range (nneg s c (mt t)), form₁ (vpot s c) (cv s i.fst (ung s c (mt i.fst) i.snd)) f ^ 2 ≤ …
  · simp only [sum_sigma, sum_mul _ _ (ip f f), ← sum_add_distrib, mul_sum _ _ (2:ℝ)]
    --> ⊢ ∑ x ∈ range 9, ∑ x_1 ∈ range (nneg s c (mt x)), form₁ (vpot s c) (cv s x (ung s c (mt x) x_1)) f ^ 2 ≤ ∑ x ∈ range 9, ∑ i ∈ range (nneg s c (mt x)), 2 * (res1 s c (mt x) i * ip f f + (∑ a ∈ range (ng s (mt x)), wng s c (mt x) i a * el s x f a) ^ 2)
    refine sum_le_sum fun t ht => sum_le_sum fun j _ => ?_
    --> t : ℕ;  ht : t ∈ range 9;  j : ℕ;  x✝ : j ∈ range (nneg s c (mt t))
    --> ⊢ form₁ (vpot s c) (cv s t (ung s c (mt t) j)) f ^ 2 ≤ 2 * (res1 s c (mt t) j * ip f f + (∑ a ∈ range (ng s (mt t)), wng s c (mt t) j a * el s t f a) ^ 2)
    rw [mem_range] at ht
    --> ht : t < 9
    have h := ip_cs (mix_r s c t (ung s c (mt t) j) (wco s c (mt t) j)) hf.rapid
    --> h : ip (mix s c t (ung s c (mt t) j) (wco s c (mt t) j)) f ^ 2 ≤ ip (mix s c t (ung s c (mt t) j) (wco s c (mt t) j)) (mix s c t (ung s c (mt t) j) (wco s c (mt t) j)) * ip f f
    rw [mix_mix A ht ht, ← res1, ip_mix _ _ _ _ _ hf.rapid, ip_cv _ _ _ hf.rapid] at h
    --> h : (ip (av s c t (ung s c (mt t) j)) f + ∑ i ∈ range (nd s (mt t)), wco s c (mt t) j i * ip (bf s t i) f) ^ 2 ≤ dl t t * res1 s c (mt t) j * ip f f
    simp only [wco, neg_mul, sum_neg_distrib, el_sum s t hf.rapid, dl, if_true, one_mul] at h
    --> h : (ip (av s c t (ung s c (mt t) j)) f + -∑ a ∈ range (ng s (mt t)), wng s c (mt t) j a * el s t f a) ^ 2 ≤ res1 s c (mt t) j * ip f f
    rw [fc ht _ hf]
    --> ⊢ ip (av s c t (ung s c (mt t) j)) f ^ 2 ≤ …
    linarith [sq_nonneg (ip (av s c t (ung s c (mt t) j)) f - 2 * ∑ a ∈ range (ng s (mt t)), wng s c (mt t) j a * el s t f a)]
def DD (s : ℕ) (f g : Space → ℝ) := form₁ (vpot s 3) f g + dtot s * ip f g + ∑ t ∈ range 9, bil (ng s (mt t)) (mM s (mt t)) (el s t f) (el s t g)
lemma DD_pos (A : Ang.Facts) (O : One.Facts) {s} (hs : s < 2) {f} (hf : Trial f) : dres s * ip f f ≤ DD s f f := by
  obtain ⟨a, b, -, d⟩ := O.2.2.1 s hs
  --> a : ∀ c < 3, 0 ≤ vth s c;  b : ∑ c ∈ range 3, vth s c = 1
  --> d : ∑ c ∈ range 3, 2 * vth s c * ∑ t ∈ range 9, ∑ a ∈ range (nneg s c (mt t)), res1 s c (mt t) a + dres s ≤ dtot s
  have h := sum_nonneg fun c (hc : c ∈ range 3) => mul_nonneg (a c (mem_range.1 hc)) (stage1 A O hs (mem_range.1 hc) hf)
  --> h : 0 ≤ ∑ i ∈ range 3, vth s i * (form₁ (vpot s i) f f + 2 * ((∑ t ∈ range 9, ∑ a ∈ range (nneg s i (mt t)), res1 s i (mt t) a) * ip f f + ∑ t ∈ range 9, ∑ j ∈ range (nneg s i (mt t)), (∑ a ∈ range (ng s (mt t)), wng s i (mt t) j a * el s t f a) ^ 2))
  have d := mul_le_mul_of_nonneg_right d (ip_nn f)
  --> d : (… + dres s) * ip f f ≤ dtot s * ip f f
  have e : ∫ x, vpot s 3 x * f x^2 = ∑ c ∈ range 3, vth s c * ∫ x, vpot s c x * f x^2 := by
    have this (x : Space) : vpot s 3 x = ∑ c ∈ range 3, vth s c * vpot s c x := by rw [vpot_3]; scg c hc; /-> c : ℕ;  hc : c < 3  ⊢ vth s c * vrad s c ‖x - ax (nuz s c)‖ = vth s c * vpot s c x -/ rw [vpot_c s hc]
    simp only [this, sum_mul, mul_assoc]; /-> ⊢ ∫ (x : Space), ∑ x_1 ∈ range 3, vth s x_1 * (vpot s x_1 x * f x ^ 2) = … -/ isplit
  have q (t) : bil (ng s (mt t)) (mM s (mt t)) (el s t f) (el s t f) = ∑ c ∈ range 3, 2 * vth s c * ∑ j ∈ range (nneg s c (mt t)), (∑ a ∈ range (ng s (mt t)), wng s c (mt t) j a * el s t f a)^2 := by
    change quad _ _ _ = _; unfold mM; /-> ⊢ quad (ng s (mt t)) (fun a b => ∑ c ∈ range 3, 2 * vth s c * ∑ j ∈ range (nneg s c (mt t)), wng s c (mt t) j a * wng s c (mt t) j b) (el s t f) = … -/ simp only [quad_sum, quad_mul, quad_outer, sq]
  simp only [DD, q, form₁_self (vpot_s _ _).weight hf, e] at h ⊢
  --> h : 0 ≤ ∑ x ∈ range 3, vth s x * (((∫ (x : Space), gradSq f x) / 2 + ∫ (x_1 : Space), vpot s x x_1 * f x_1 ^ 2) + 2 * ((∑ t ∈ range 9, ∑ a ∈ range (nneg s x (mt t)), res1 s x (mt t) a) * ip f f + ∑ t ∈ range 9, ∑ j ∈ range (nneg s x (mt t)), (∑ a ∈ range (ng s (mt t)), wng s x (mt t) j a * el s t f a) ^ 2))
  --> ⊢ dres s * ip f f ≤ ((∫ (x : Space), gradSq f x) / 2 + ∑ c ∈ range 3, vth s c * ∫ (x : Space), vpot s c x * f x ^ 2) + dtot s * ip f f + ∑ x ∈ range 9, ∑ c ∈ range 3, 2 * vth s c * ∑ j ∈ range (nneg s c (mt x)), (∑ a ∈ range (ng s (mt x)), wng s c (mt x) j a * el s x f a) ^ 2
  rw [sum_comm]; simp only [← mul_sum]
  --> ⊢ dres s * ip f f ≤ … + ∑ x ∈ range 3, 2 * vth s x * ∑ i ∈ range 9, ∑ j ∈ range (nneg s x (mt i)), (∑ a ∈ range (ng s (mt i)), wng s x (mt i) j a * el s i f a) ^ 2
  simp only [sum_range_succ _ 2, sum_range_succ _ 1, sum_range_one] at h d b ⊢
  --> d : (2 * vth s 0 * ∑ t ∈ range 9, ∑ a ∈ range (nneg s 0 (mt t)), res1 s 0 (mt t) a + 2 * vth s 1 * ∑ t ∈ range 9, ∑ a ∈ range (nneg s 1 (mt t)), res1 s 1 (mt t) a + 2 * vth s 2 * ∑ t ∈ range 9, ∑ a ∈ range (nneg s 2 (mt t)), res1 s 2 (mt t) a + dres s) * ip f f ≤ dtot s * ip f f
  --> b : vth s 0 + vth s 1 + vth s 2 = 1  ⊢ (long)
  linear_combination h + d + (∫ x, gradSq f x)/2 * b
lemma ip_lin {h f g} (hh : Rapid h) (hf : Trial f) (hg : Trial g) (t : ℝ) : ip h (t • f + g) = t * ip h f + ip h g := by
  simp only [ip, Pi.add_apply, Pi.smul_apply, smul_eq_mul, mul_add, mul_left_comm _ t]; /-> ⊢ ∫ (x : Space), t * (h x * f x) + h x * g x = (t * ∫ (x : Space), h x * f x) + ∫ (x : Space), h x * g x -/ isplit
lemma ip_form : IsForm Trial ip := ⟨isSubspace_trial, fun f g _ _ => ip_comm f g, fun h hh t f g hf hg => ip_lin hh.rapid hf hg t⟩
lemma DD_form (s) : IsForm Trial (DD s) := by
  refine ⟨isSubspace_trial, fun f g _ _ => ?_, fun h hh t f g hf hg => ?_⟩
  --> f g : Space → ℝ;  x✝¹ : Trial f;  x✝ : Trial g  ⊢ DD s f g = DD s g f
  · rw [DD, DD, form₁_comm, ip_comm]; congr 1; scg t _; unfold bil; rw [sum_comm]; scg a _; scg b _
    --> t : ℕ;  hj✝² : t < 9;  a : ℕ;  hj✝¹ : a < ng s (mt t);  b : ℕ;  hj✝ : b < ng s (mt t)
    --> ⊢ el s t f b * mM s (mt t) b a * el s t g a = el s t g a * mM s (mt t) a b * el s t f b
    rw [show mM s (mt t) b a = mM s (mt t) a b by simp only [mM, mul_comm]]; /-> ⊢ el s t f b * mM s (mt t) a b * el s t g a = el s t g a * mM s (mt t) a b * el s t f b -/ ring
  --> h : Space → ℝ;  hh : Trial h;  t : ℝ;  f g : Space → ℝ;  hf : Trial f;  hg : Trial g
  --> ⊢ DD s h (t • f + g) = t * DD s h f + DD s h g
  · simp only [DD, (isL2Form_form₁ (vpot_s s 3).weight).1.linear h hh t f g hf hg, ip_lin hh.rapid hf hg, bil, el, gf, ip_lin (cv_r ..) hf hg, mul_add, mul_left_comm _ t, sum_add_distrib, ← mul_sum]; ring
def tot (K : ℕ → ℕ) (F : ℕ → ℕ → Space → ℝ) (c : ℕ → ℕ → ℝ) (x : Space) := ∑ t ∈ range 9, ∑ a ∈ range (K t), c t a * F t a x
lemma tot_r {F : ℕ → ℕ → Space → ℝ} (h : ∀ t a, Rapid (F t a)) (K c) : Rapid (tot K F c) := by unfold tot; /-> ⊢ Rapid fun x => ∑ t ∈ range 9, ∑ a ∈ range (K t), c t a * F t a x -/ fun_prop
lemma tot_t {F : ℕ → ℕ → Space → ℝ} (h : ∀ t a, Trial (F t a)) (K c) : Trial (tot K F c) := by unfold tot; /-> ⊢ Trial fun x => ∑ t ∈ range 9, ∑ a ∈ range (K t), c t a * F t a x -/ fun_prop
lemma ip_tot {F : ℕ → ℕ → Space → ℝ} (h : ∀ t a, Rapid (F t a)) {f} (hf : Rapid f) (K c) : ip (tot K F c) f = ∑ t ∈ range 9, ∑ a ∈ range (K t), c t a * ip (F t a) f := by
  simp only [ip, tot, sum_mul, mul_assoc]; /-> ⊢ ∫ (x : Space), ∑ x_1 ∈ range 9, ∑ x_2 ∈ range (K x_1), c x_1 x_2 * (F x_1 x_2 x * f x) = ∑ t ∈ range 9, ∑ a ∈ range (K t), c t a * ∫ (x : Space), F t a x * f x -/ isplit
lemma tot_tot {F G : ℕ → ℕ → Space → ℝ} (h : ∀ t a, Rapid (F t a)) (g : ∀ t a, Rapid (G t a)) (K c) {X : ℕ → ℕ → ℕ → ℝ} (e : ∀ t < 9, ∀ u < 9, ∀ a b, ip (F t a) (G u b) = dl t u * X t a b) : ip (tot K F c) (tot K G c) = ∑ t ∈ range 9, quad (K t) (X t) (c t) := by
  rw [← blk K c e, ip_tot h (tot_r g _ _)]; scg t _; scg a _
  --> t : ℕ;  hj✝¹ : t < 9;  a : ℕ;  hj✝ : a < K t
  --> ⊢ c t a * ip (F t a) (tot K G c) = ∑ u ∈ range 9, ∑ b ∈ range (K u), c t a * ip (F t a) (G u b) * c u b
  rw [ip_comm, ip_tot g (h _ _), mul_sum]; scg u _; rw [mul_sum]; scg b _; rw [ip_comm]; /-> u : ℕ;  hj✝¹ : u < 9;  b : ℕ;  hj✝ : b < K u  ⊢ c t a * (c u b * ip (F t a) (G u b)) = c t a * ip (F t a) (G u b) * c u b -/ ring
lemma form_sum' {Q : (Space → ℝ) → (Space → ℝ) → ℝ} (hQ : IsForm Trial Q) {ι} (S : Finset ι) (c : ι → ℝ) {F : ι → Space → ℝ} (h : ∀ i, Trial (F i)) {f} (hf : Trial f) : Q f (fun x => ∑ i ∈ S, c i * F i x) = ∑ i ∈ S, c i * Q f (F i) := by
  induction S using Finset.cons_induction with
  --> ⊢ (Q f fun x => ∑ i ∈ ∅, c i * F i x) = ∑ i ∈ ∅, c i * Q f (F i)
  | empty => have := hQ.linear f hf 1 0 0 hQ.zero hQ.zero; simp at this; /-> this : Q f 0 = 0 -/ exact this
  --> a : ι;  h✝ : a ∉ S;  ih : (Q f fun x => ∑ i ∈ S, c i * F i x) = ∑ i ∈ S, c i * Q f (F i)
  --> ⊢ (Q f fun x => ∑ i ∈ cons a S h✝, c i * F i x) = ∑ i ∈ cons a S h✝, c i * Q f (F i)
  | cons a S _ ih => simp only [sum_cons, ← ih]; /-> ⊢ (Q f fun x => c a * F a x + ∑ i ∈ S, c i * F i x) = c a * Q f (F a) + Q f fun x => ∑ i ∈ S, c i * F i x -/ exact hQ.linear f hf (c a) (F a) (fun x => ∑ i ∈ S, c i * F i x) (h a) (by fun_prop)
lemma goer {Q : (Space → ℝ) → (Space → ℝ) → ℝ} (hQ : IsForm Trial Q) {d : ℝ} (hd : 0 < d) (p : ∀ f, Trial f → d * ip f f ≤ Q f f) {u g r f} (hu : Trial u) (hr : Rapid r) (hf : Trial f)
    (e : ∀ f, Trial f → Q u f = ip g f + ip r f) : 2 * ip g f - (ip g u - ip r u + 1/d * ip r r) ≤ Q f f := by
  have hw := hQ.closed (-1) u f hu hf
  --> hw : Trial (-1 • u + f)
  have a := p _ hw
  --> a : d * ip (-1 • u + f) (-1 • u + f) ≤ Q (-1 • u + f) (-1 • u + f)
  have k {w} (hw : Trial w) : Q ((-1:ℝ) • u + f) w = -1 * Q w u + Q w f := by rw [hQ.symm _ _ (hQ.closed _ _ _ hu hf) hw, hQ.linear w hw _ _ _ hu hf]
  rw [hQ.linear _ hw _ _ _ hu hf, k hu, k hf, hQ.symm f u hf hu, e u hu, e f hf] at a
  --> a : d * ip (-1 • u + f) (-1 • u + f) ≤ -1 * (-1 * (ip g u + ip r u) + (ip g f + ip r f)) + (-1 * (ip g f + ip r f) + Q f f)
  have b := ip_lin hr hu hf (-1)
  --> b : ip r (-1 • u + f) = -1 * ip r u + ip r f
  generalize (-1:ℝ) • u + f = w at *
  --> w : Space → ℝ;  hw : Trial w
  --> a : d * ip w w ≤ -1 * (-1 * (ip g u + ip r u) + (ip g f + ip r f)) + (-1 * (ip g f + ip r f) + Q f f)
  --> k : ∀ {w_1 : Space → ℝ}, Trial w_1 → Q w w_1 = -1 * Q w_1 u + Q w_1 f
  --> b : ip r w = -1 * ip r u + ip r f
  have c : 0 ≤ ∫ x, (d * (w x * w x) + 2 * (r x * w x) + 1/d * (r x * r x)) := integral_nonneg fun x => le_of_le_of_eq (show 0 ≤ (d*w x+r x)^2/d by positivity) (by field_simp; /-> x : Space  ⊢ (d * w x + r x) ^ 2 = d * w x * (d * w x + r x * 2) + r x ^ 2 -/ ring)
  revert c; isplit; intro c; unfold ip at *; linarith
lemma stage2 (A : Ang.Facts) (O : One.Facts) {s} (hs : s < 2) {f} (hf : Trial f) : ∑ t ∈ range 9, quad (ng s (mt t)) (mY s (mt t)) (el s t f) ≤ DD s f f := by
  choose! c hc using fun t (ht : t < 9) => uyu (n := ng s (mt t)) (U := grn s (mt t)) (Y := mY s (mt t)) (ε := 0.00000000000000000001) (by norm_num) (by simp only [bil_eq]; exact (O.2.2.2.1 s hs _ (mt5 ht)).2) (el s t f)
  --> c : ℕ → ℕ → ℝ
  --> hc : ∀ t < 9, quad (ng s (mt t)) (mY s (mt t)) (el s t f) ≤ 2 * ∑ i ∈ range (ng s (mt t)), c t i * el s t f i - quad (ng s (mt t)) (grn s (mt t)) (c t)
  let K (t) := ng s (mt t)
  let U (t a) := cv s t (udat s (mt t) a)
  let R (t a) := mix s 3 t (udat s (mt t) a) (rco s (mt t) a)
  have Ut (t a) : Trial (U t a) := cv_t ..
  have Ur (t a) := (Ut t a).rapid
  --> Ur : ∀ (t a : ℕ), Rapid (U t a)
  have Rr (t a) : Rapid (R t a) := mix_r ..
  have Gr (t a) : Rapid (gf s t a) := cv_r ..
  have gu (t) (ht : t < 9) (u) (hu : u < 9) (a b) : ip (gf s t a) (U u b) = dl t u * gU s (mt t) a b := (cv_cv A ht hu ..).trans (dl_eq (by rintro rfl; /-> t : ℕ;  ht : t < 9;  a b : ℕ;  hu : t < 9  ⊢ ∑ j ∈ range (nd s (mt t)), udat s (mt t) b j * ∑ i ∈ range (nd s (mt t)), gco s (mt t) a i * mS s (mt t) i j = gU s (mt t) a b -/ rfl))
  have H := goer (DD_form s) (O.2.2.1 s hs).2.2.1 (fun f => DD_pos A O hs) (g := tot K (gf s) c) (tot_t Ut K c) (tot_r Rr K c) hf fun f hf => by
    --> hf✝ : Trial f✝
    --> hc : ∀ t < 9, quad (ng s (mt t)) (mY s (mt t)) (el s t f✝) ≤ 2 * ∑ i ∈ range (ng s (mt t)), c t i * el s t f✝ i - …
    --> ⊢ DD s (tot K U c) f = ip (tot K (gf s) c) f + ip (tot K R c) f
    have := form_sum' (DD_form s) ((range 9).sigma fun t => range (K t)) (fun p => c p.1 p.2) (fun p => Ut p.1 p.2) hf
    --> this : (DD s f fun x => ∑ i ∈ (range 9).sigma fun t => range (K t), c i.fst i.snd * U i.fst i.snd x) = ∑ i ∈ (range 9).sigma fun t => range (K t), c i.fst i.snd * DD s f (U i.fst i.snd)
    simp only [sum_sigma] at this
    --> this : (DD s f fun x => ∑ x_1 ∈ range 9, ∑ x_2 ∈ range (K x_1), c x_1 x_2 * U x_1 x_2 x) = ∑ x ∈ range 9, ∑ x_1 ∈ range (K x), c x x_1 * DD s f (U x x_1)
    rw [(DD_form s).symm _ _ (tot_t Ut K c) hf, ip_tot Gr hf.rapid, ip_tot Rr hf.rapid]; refine this.trans ?_
    --> ⊢ ∑ x ∈ range 9, ∑ x_1 ∈ range (K x), c x x_1 * DD s f (U x x_1) = ∑ t ∈ range 9, ∑ a ∈ range (K t), c t a * ip (gf s t a) f + ∑ t ∈ range 9, ∑ a ∈ range (K t), c t a * ip (R t a) f
    simp only [← sum_add_distrib, ← mul_add]; scg t ht; scg a _; congr 1
    --> t : ℕ;  ht : t < 9;  a : ℕ;  hj✝ : a < K t  ⊢ DD s f (U t a) = ip (gf s t a) f + ip (R t a) f
    have b : ∑ u ∈ range 9, bil (ng s (mt u)) (mM s (mt u)) (el s u (U t a)) (el s u f) = ∑ b ∈ range (ng s (mt t)), uM s (mt t) a b * el s t f b := by
      rw [sum_eq_single_of_mem t (mem_range.2 ht) fun u hu n => by simp [bil, el, gu u (mem_range.1 hu) t ht, dl, n], bil, sum_comm]
      --> ⊢ ∑ y ∈ range (ng s (mt t)), ∑ x ∈ range (ng s (mt t)), el s t (U t a) x * mM s (mt t) x y * el s t f y = …
      simp [el, gu t ht t ht, dl, uM, sum_mul]
    rw [(DD_form s).symm _ _ hf (Ut t a), DD, b, show form₁ _ (U t a) f = ip (av s 3 t _) f from form_cmb s 3 ht _ _ hf]
    --> ⊢ ip (av s 3 t (udat s (mt t) a)) f + dtot s * ip (U t a) f + ∑ b ∈ range (ng s (mt t)), uM s (mt t) a b * el s t f b = ip (gf s t a) f + ip (R t a) f
    simp only [R, U, gf, ip_mix _ _ _ _ _ hf.rapid, ip_cv _ _ _ hf.rapid, rco, sub_mul, add_mul, sum_sub_distrib, sum_add_distrib, el_sum s t hf.rapid, mul_assoc, ← mul_sum]; /-> ⊢ ip (av s 3 t (udat s (mt t) a)) f + dtot s * ∑ i ∈ range (nd s (mt t)), udat s (mt t) a i * ip (bf s t i) f + … = ∑ i ∈ range (nd s (mt t)), gco s (mt t) a i * ip (bf s t i) f + (ip (av s 3 t (udat s (mt t) a)) f + (dtot s * ∑ i ∈ range (nd s (mt t)), udat s (mt t) a i * ip (bf s t i) f + ∑ b ∈ range (ng s (mt t)), uM s (mt t) a b * el s t f b - ∑ x ∈ range (nd s (mt t)), gco s (mt t) a x * ip (bf s t x) f)) -/ ring
  --> H : 2 * ip (tot K (gf s) c) f - (ip (tot K (gf s) c) (tot K U c) - ip (tot K R c) (tot K U c) + 1 / dres s * ip (tot K R c) (tot K R c)) ≤ DD s f f
  rw [ip_tot Gr hf.rapid, tot_tot Gr Ur K c gu, tot_tot Rr Ur K c (X := fun t a b => ∑ j ∈ range (nd s (mt t)), udat s (mt t) b j * rB s (mt t) a j) fun t ht u hu a b => (mix_cv A ht hu ..).trans (dl_eq (by rintro rfl; rfl)),
    tot_tot Rr Rr K c (X := fun t a b => ∑ j ∈ range (nd s (mt t)), (udat s (mt t) b j * rA s (mt t) a j + rco s (mt t) b j * rB s (mt t) a j)) fun t ht u hu a b => (mix_mix A ht hu ..).trans (dl_eq (by rintro rfl; rfl))] at H
  --> H : 2 * ∑ t ∈ range 9, ∑ a ∈ range (K t), c t a * ip (gf s t a) f - (∑ t ∈ range 9, quad (K t) (gU s (mt t)) (c t) - ∑ t ∈ range 9, quad (K t) (fun a b => ∑ j ∈ range (nd s (mt t)), udat s (mt t) b j * rB s (mt t) a j) (c t) + 1 / dres s * ∑ t ∈ range 9, quad (K t) (fun a b => ∑ j ∈ range (nd s (mt t)), (udat s (mt t) b j * rA s (mt t) a j + rco s (mt t) b j * rB s (mt t) a j)) (c t)) ≤ DD s f f
  refine le_trans ?_ H
  --> ⊢ … ≤ 2 * ∑ t ∈ range 9, ∑ a ∈ range (K t), c t a * ip (gf s t a) f - (∑ t ∈ range 9, quad (K t) (gU s (mt t)) (c t) - ∑ t ∈ range 9, quad (K t) (fun a b => ∑ j ∈ range (nd s (mt t)), udat s (mt t) b j * rB s (mt t) a j) (c t) + 1 / dres s * ∑ t ∈ range 9, quad (K t) (fun a b => ∑ j ∈ range (nd s (mt t)), (udat s (mt t) b j * rA s (mt t) a j + rco s (mt t) b j * rB s (mt t) a j)) (c t))
  rw [mul_sum, mul_sum, ← sum_sub_distrib, ← sum_add_distrib, ← sum_sub_distrib]
  --> ⊢ … ≤ ∑ x ∈ range 9, (2 * ∑ a ∈ range (K x), c x a * ip (gf s x a) f - (quad (K x) (gU s (mt x)) (c x) - quad (K x) (fun a b => ∑ j ∈ range (nd s (mt x)), udat s (mt x) b j * rB s (mt x) a j) (c x) + 1 / dres s * quad (K x) (fun a b => ∑ j ∈ range (nd s (mt x)), (udat s (mt x) b j * rA s (mt x) a j + rco s (mt x) b j * rB s (mt x) a j)) (c x)))
  refine sum_le_sum fun t ht => (hc t (mem_range.1 ht)).trans_eq ?_
  --> t : ℕ;  ht : t ∈ range 9
  --> ⊢ 2 * ∑ i ∈ range (ng s (mt t)), c t i * el s t f i - quad (ng s (mt t)) (grn s (mt t)) (c t) = 2 * ∑ a ∈ range (K t), c t a * ip (gf s t a) f - (quad (K t) (gU s (mt t)) (c t) - quad (K t) (fun a b => ∑ j ∈ range (nd s (mt t)), udat s (mt t) b j * rB s (mt t) a j) (c t) + 1 / dres s * quad (K t) (fun a b => ∑ j ∈ range (nd s (mt t)), (udat s (mt t) b j * rA s (mt t) a j + rco s (mt t) b j * rB s (mt t) a j)) (c t))
  rw [quad_sym (B := gr0 s (mt t)) fun i _ j _ => by unfold grn; ring]; unfold gr0; rw [quad_add, quad_sub, quad_mul]; rfl
lemma cut {m n : ℕ} (h : m ≤ n) (F : ℕ → ℝ) : ∑ i ∈ range n, (if i < m then F i else 0) = ∑ i ∈ range m, F i := by
  rw [← sum_filter]; congr 1; ext; simp; omega
def fl (s t j : ℕ) := cmb (ng s (mt t)) (gf s t) (fill s (mt t) j)
lemma fl_r (s t j) : Rapid (fl s t j) := cmb_r (fun _ => cv_r ..) _ _
lemma fl_n (A : Ang.Facts) (s) {t} (ht : t < 9) (j) : ip (fl s t j) (fl s t j) = fnorm s (mt t) j :=
  (ip_cc (F := gf s t) (G := gf s t) (fun _ => cv_r ..) (fun _ => cv_r ..) (fun a _ b _ => cv_cv A ht ht s _ _) _ _).trans (by rw [dl, if_pos rfl, one_mul]; /-> ⊢ ∑ j_1 ∈ range (ng s (mt t)), fill s (mt t) j j_1 * ∑ i ∈ range (ng s (mt t)), fill s (mt t) j i * ∑ j ∈ range (nd s (mt t)), gco s (mt t) j_1 j * ∑ i_1 ∈ range (nd s (mt t)), gco s (mt t) i i_1 * mS s (mt t) i_1 j = fnorm s (mt t) j -/ rfl)
lemma onebody (A : Ang.Facts) (B : Bas.Facts) (O : One.Facts) {s} (hs : s < 2) {f} (hf : Trial f) :
    0 ≤ form₁ (vpot s 3) f f + dtot s * ip f f + quad (nn s) (fun p q => if ot s p = ot s q then lamh s (mt (ot s p)) (oa s p) (oa s q) else 0) (fun p => ip (ph s p) f) + ∑ t ∈ range 9, ∑ j ∈ range (nfl s (mt t)), ip (fl s t j) f * ip (fl s t j) f := by
  have s4 : s < 4 := by omega
  have re (F : ℕ → ℕ → ℝ) : ∑ p ∈ range (nn s), F (ot s p) (oa s p) = ∑ t ∈ range 9, ∑ a ∈ range (nor s (mt t)), F t a := by
    rw [sum_sigma']
    --> ⊢ ∑ p ∈ range (nn s), F (ot s p) (oa s p) = ∑ x ∈ (range 9).sigma fun t => range (nor s (mt t)), F x.fst x.snd
    have a := B.2.1 s s4; have b := B.2.2.1 s s4
    --> a : ∀ p < nn s, ot s p < 7 ∧ oa s p < nor s (mt (ot s p)) ∧ opi s (ot s p) (oa s p) = p
    --> b : ∀ t < 9, ∀ a < nor s (mt t), opi s t a < nn s ∧ ot s (opi s t a) = t ∧ oa s (opi s t a) = a
    refine sum_nbij' (fun p => ⟨ot s p, oa s p⟩) (fun p => opi s p.1 p.2) ?_ ?_ ?_ ?_ (fun _ _ => rfl) <;> simp only [mem_sigma, mem_range]
    --> ⊢ ∀ a < nn s, ot s a < 9 ∧ oa s a < nor s (mt (ot s a))
    · intro p h; have := a p h; /-> p : ℕ;  h : p < nn s;  this : ot s p < 7 ∧ oa s p < nor s (mt (ot s p)) ∧ opi s (ot s p) (oa s p) = p  ⊢ ot s p < 9 ∧ oa s p < nor s (mt (ot s p)) -/ omega
    --> ⊢ ∀ (a : (_ : ℕ) × ℕ), a.fst < 9 ∧ a.snd < nor s (mt a.fst) → opi s a.fst a.snd < nn s
    · exact fun p h => (b _ h.1 _ h.2).1
    --> ⊢ ∀ a < nn s, opi s (ot s a) (oa s a) = a
    · exact fun p h => (a p h).2.2
    --> ⊢ ∀ (a : (_ : ℕ) × ℕ), a.fst < 9 ∧ a.snd < nor s (mt a.fst) → ⟨ot s (opi s a.fst a.snd), oa s (opi s a.fst a.snd)⟩ = a
    · intro p h; /-> p : (_ : ℕ) × ℕ;  h : p.fst < 9 ∧ p.snd < nor s (mt p.fst)  ⊢ ⟨ot s (opi s p.fst p.snd), oa s (opi s p.fst p.snd)⟩ = p -/ simp only [(b _ h.1 _ h.2).2]
  have e : quad (nn s) (fun p q => if ot s p = ot s q then lamh s (mt (ot s p)) (oa s p) (oa s q) else 0) (fun p => ip (ph s p) f) = ∑ t ∈ range 9, quad (nor s (mt t)) (lamh s (mt t)) fun a => ip (orb s t a) f := by
    rw [← blk (fun t => nor s (mt t)) _ (Q := fun t a u b => if t = u then lamh s (mt t) a b else 0) (by simp [dl])]
    --> ⊢ … = ∑ t ∈ range 9, ∑ a ∈ range (nor s (mt t)), ∑ u ∈ range 9, ∑ b ∈ range (nor s (mt u)), (ip (orb s t a) f * if t = u then lamh s (mt t) a b else 0) * ip (orb s u b) f
    simp only [← re]; /-> ⊢ … = ∑ p ∈ range (nn s), ∑ p_1 ∈ range (nn s), (ip (orb s (ot s p) (oa s p)) f * if ot s p = ot s p_1 then lamh s (mt (ot s p)) (oa s p) (oa s p_1) else 0) * ip (orb s (ot s p_1) (oa s p_1)) f -/ rfl
  have g : ∑ t ∈ range 9, quad (ng s (mt t)) (mY s (mt t)) (el s t f) = ∑ t ∈ range 9, (bil (ng s (mt t)) (mM s (mt t)) (el s t f) (el s t f) - quad (nor s (mt t)) (lamh s (mt t)) (fun a => ip (orb s t a) f) - ∑ j ∈ range (nfl s (mt t)), ip (fl s t j) f * ip (fl s t j) f) := by
    scg t ht; unfold mY; rw [quad_sub, quad_sub]; congr 1
    --> t : ℕ;  ht : t < 9
    --> ⊢ quad (ng s (mt t)) (mM s (mt t)) (el s t f) - quad (ng s (mt t)) (fun a b => if a < nor s (mt t) ∧ b < nor s (mt t) then lamh s (mt t) a b else 0) (el s t f) = … - …
    · congr 1
      --> ⊢ quad (ng s (mt t)) (fun a b => if a < nor s (mt t) ∧ b < nor s (mt t) then lamh s (mt t) a b else 0) (el s t f) = quad (nor s (mt t)) (lamh s (mt t)) fun a => ip (orb s t a) f
      have h := (O.2.2.2.1 s hs _ (mt5 ht)).1
      --> h : nor s (mt t) ≤ ng s (mt t)
      rw [← quad_vec (x := el s t f) (y := fun a => ip (orb s t a) f) fun a ha => by
        --> a : ℕ;  ha : a < nor s (mt t)  ⊢ el s t f a = ip (orb s t a) f
        unfold el gf cv orb cmb; /-> ⊢ ip (fun x => ∑ i ∈ range (nd s (mt t)), gco s (mt t) a i * bf s t i x) f = ip (fun x => ∑ i ∈ range (npr s (mt t)), gsU s (mt t) a i * bf s t i x) f -/ simp only [gco, ha, if_true, ite_mul, zero_mul, cut (B.1 s s4 _ (mt5 ht)).2.1]]
      --> ⊢ … = quad (nor s (mt t)) (lamh s (mt t)) (el s t f)
      simp only [quad, ite_and, mul_ite, ite_mul, mul_zero, zero_mul, sum_ite_irrel, sum_const_zero, cut h]
    --> t : ℕ;  ht : t < 9
    --> ⊢ quad (ng s (mt t)) (fun a b => ∑ j ∈ range (nfl s (mt t)), fill s (mt t) j a * fill s (mt t) j b) (el s t f) = …
    · simp only [quad_sum, quad_outer, fl, ip_cmb (F := gf s t) (fun _ => cv_r ..) hf.rapid, el]
  have := stage2 A O hs hf
  --> this : ∑ t ∈ range 9, quad (ng s (mt t)) (mY s (mt t)) (el s t f) ≤ DD s f f
  rw [g, sum_sub_distrib, sum_sub_distrib, DD] at this; /-> this : (∑ x ∈ range 9, bil (ng s (mt x)) (mM s (mt x)) (el s x f) (el s x f) - ∑ x ∈ range 9, quad (nor s (mt x)) (lamh s (mt x)) fun a => ip (orb s x a) f) - ∑ x ∈ range 9, ∑ j ∈ range (nfl s (mt x)), ip (fl s x j) f * ip (fl s x j) f ≤ form₁ (vpot s 3) f f + dtot s * ip f f + ∑ t ∈ range 9, bil (ng s (mt t)) (mM s (mt t)) (el s t f) (el s t f) -/ linarith
end W
end
end

-- Module Eri
section
noncomputable section
namespace W
open QM Finset Numerics Real
local notation "mt" => Numerics.mt
lemma efast_eq (c e s b j k l o) : efast c e s b j k l o = ef0 s b j k l o := by
  simp only [efast]; split_ifs with h
  --> h : kls c = s ∧ klb c = b ∧ kld c = j / 80 + k / 80 ∧ kld (klq c e) = l / 80 + o / 80 ∧ klp c = prp s j k ∧ klp (klq c e) = prp s l o
  --> ⊢ prK s j k * prK s l o * ∑ i ∈ range (kn s), kA c e i * rexp (kB c e i * (prP s j k - prP s l o) ^ 2) = ef0 s b j k l o
  · simp only [ef0, rprim, kA, kB, h, kpre, kexp, gtwo_eq, mul_sum, zero_mul, zero_div, exp_zero]; scg i _
    --> i : ℕ;  hj✝ : i < kn s  ⊢ (long)
    rw [show ∀ a k d x : ℝ, exp (a*k/d*x) = exp (a*x*k/d) from fun _ _ _ _ => by congr 1; ring]; ring
  --> h : ¬(kls c = s ∧ klb c = b ∧ kld c = j / 80 + k / 80 ∧ kld (klq c e) = l / 80 + o / 80 ∧ klp c = prp s j k ∧ klp (klq c e) = prp s l o)
  --> ⊢ ef0 s b j k l o = ef0 s b j k l o
  · rfl
lemma em0_eq (s b j k l o) : em0 s b j k l o = ef0 s b j k l o := by
  simp only [em0, et0, efast_eq]; split_ifs with h
  · simp only [h]
  --> ⊢ ef0 s b j k l o = ef0 s b j k l o
  · rfl
lemma em1_eq (s b j k l o) : em1 s b j k l o = ef1 s b j k l o := by
  simp only [em1, et1]; split_ifs with h
  · simp only [h]
  --> ⊢ ef1 s b j k l o = ef1 s b j k l o
  · rfl
lemma em2_eq (s b j k l o) : em2 s b j k l o = ef2 s b j k l o := by
  simp only [em2, et2]; split_ifs with h
  · simp only [h]
  · rfl
lemma em3_eq (s b j k l o) : em3 s b j k l o = ef3 s b j k l o := by
  simp only [em3, et3]; split_ifs with h
  · simp only [h]
  · rfl
lemma em4_eq (s b j k l o) : em4 s b j k l o = ef4 s b j k l o := by
  simp only [em4, et4]; split_ifs with h
  · simp only [h]
  · rfl
lemma mm (F : ℕ → ℕ → ℝ) (h : ∀ a b, F a b = F b a) (a b) : F (max a b) (min a b) = F a b := by
  rcases le_total a b with q | q <;> simp [q, h b a]
lemma rprim_eq (s d e b p P q Q) : rprim s d e b p P q Q = ∑ k ∈ range (kn s), kc s k * rtwo d e b p P q Q |ka s k| := by
  simp only [rprim, rtwo, mul_sum]; scg k _; push_cast; /-> k : ℕ;  hj✝ : k < kn s  ⊢ π ^ 3 / 2 ^ ((d - b) / 2 + (e - b) / 2 + b) * (kc s k * gtwo ((d - b) / 2) ((e - b) / 2) b p q (p * q) (p + q) (-(p * q) * (P - Q) ^ 2) |ka s k|) = kc s k * (π ^ 3 / 2 ^ ((d - b) / 2 + (e - b) / 2 + b) * gtwo ((d - b) / 2) ((e - b) / 2) b p q (p * q) (p + q) (-(p * q) * (P - Q) ^ 2) |ka s k|) -/ ring
lemma ef0a (s b j k l o) : ef0 s b j k l o = ef0 s b l o j k := by
  simp only [ef0, rprim_eq, rtwo, gtwo_eq]; rw [mul_comm (prK s j k)]; congr 1; scg i _
  --> i : ℕ;  hj✝ : i < kn s  ⊢ (long)
  rw [sub_sq_comm, mul_comm (prp s j k), add_comm (prp s j k) (prp s l o), add_comm ((j/80+k/80-b)/2)]; ring
lemma ef0b (s b l o j k) : ef0 s b j k l o = ef0 s b k j l o := by
  have a : prK s j k = prK s k j := by simp only [prK, gfac]; congr 1; /-> ⊢ -(eA s (j / 80) (j % 80) * eA s (k / 80) (k % 80) / (eA s (j / 80) (j % 80) + eA s (k / 80) (k % 80))) * (ez s (j / 80) (j % 80) - ez s (k / 80) (k % 80)) ^ 2 = -(eA s (k / 80) (k % 80) * eA s (j / 80) (j % 80) / (eA s (k / 80) (k % 80) + eA s (j / 80) (j % 80))) * (ez s (k / 80) (k % 80) - ez s (j / 80) (j % 80)) ^ 2 -/ ring
  have c : prP s j k = prP s k j := by simp only [prP, gctr, add_comm]
  rw [ef0, ef0, a, c, add_comm (j/80), show prp s j k = prp s k j from add_comm _ _]
lemma ef0c (s b j k l o) : ef0 s b j k l o = ef0 s b j k o l := by rw [ef0a, ef0b, ef0a]
def con (s R : ℕ) (F : ℕ → ℝ) := ∑ i ∈ range (npr s (R/80)), gsU s (R/80) (R%80) i * F (R/80*80+i)
lemma con_c (s R S) (F : ℕ → ℕ → ℝ) : (con s R fun i => con s S fun j => F i j) = con s S fun j => con s R fun i => F i j := by
  simp only [con, mul_sum]; rw [sum_comm]; /-> ⊢ ∑ y ∈ range (npr s (S / 80)), ∑ x ∈ range (npr s (R / 80)), gsU s (R / 80) (R % 80) x * (gsU s (S / 80) (S % 80) y * F (R / 80 * 80 + x) (S / 80 * 80 + y)) = ∑ x ∈ range (npr s (S / 80)), ∑ i ∈ range (npr s (R / 80)), gsU s (S / 80) (S % 80) x * (gsU s (R / 80) (R % 80) i * F (R / 80 * 80 + i) (S / 80 * 80 + x)) -/ simp only [mul_left_comm]
lemma ef2_eq (s b j k L O) : ef2 s b j k L O = con s L fun l => con s O fun o => ef0 s b j k l o := by
  have a (l o) : eg0 s b j k l o = ef0 s b j k l o := by simp [eg0, em0_eq, ef0a s b l o]
  rw [con_c]; /-> ⊢ ef2 s b j k L O = con s O fun j_1 => con s L fun i => ef0 s b j k i j_1 -/ simp only [ef2, em1_eq, ef1, a, mm _ (ef0c s b j k), con]
lemma ef2b (s b L O j k) : ef2 s b j k L O = ef2 s b k j L O := by simp only [ef2_eq, ef0b s b _ _ j k]
lemma ef2c (s b j k L O) : ef2 s b j k L O = ef2 s b j k O L := by rw [ef2_eq, ef2_eq, con_c]; congr! 4; /-> ⊢ ef0 s b j k x✝ x✝¹ = ef0 s b j k x✝¹ x✝ -/ apply ef0c
lemma ef4_eq (s b L O J K) : ef4 s b L O J K = con s J fun j => con s K fun k => ef2 s b j k L O := by
  rw [con_c]; /-> ⊢ ef4 s b L O J K = con s K fun j => con s J fun i => ef2 s b i j L O -/ simp only [ef4, em3_eq, ef3, em2_eq, mm (fun j k => ef2 s b j k L O) (ef2b s b L O), con]
lemma ef4c (s b L O J K) : ef4 s b L O J K = ef4 s b L O K J := by rw [ef4_eq, ef4_eq, con_c]; congr! 4; /-> ⊢ ef2 s b x✝ x✝¹ L O = ef2 s b x✝¹ x✝ L O -/ apply ef2b
def krad (s : ℕ) (r : ℝ) := ∑ k ∈ range (kn s), kc s k * exp (-|ka s k| * r^2)
def ker (s : ℕ) (x : Space) := ∑ k ∈ range (kn s), kc s k * gs |ka s k| 0 x
lemma ker_eq (s x) : ker s x = krad s ‖x‖ := by
  have : ax 0 = 0 := by ext i; /-> i : Fin 3  ⊢ (ax 0).ofLp i = WithLp.ofLp 0 i -/ fin_cases i <;> rfl
  simp [ker, krad, gs, this]
@[fun_prop] lemma ker_s (s) : Slow (ker s) := Slow.sum _ fun j _ => (Slow.const _).mul (gs_abs ..)
lemma II_ker (s) {ρ σ} (h : Rapid ρ) (g : Rapid σ) (a b : ℝ) : II (ker s) (fun x => a * ρ x) (fun x => b * σ x) = ∑ k ∈ range (kn s), a*b*kc s k * II (gs |ka s k| 0) ρ σ := by
  simp only [II, ker, sum_mul]
  --> ⊢ ∫ (z : Config 2), ∑ i ∈ range (kn s), kc s i * gs |ka s i| 0 (z 0 - z 1) * (a * ρ (z 0) * (b * σ (z 1))) = ∑ k ∈ range (kn s), a * b * kc s k * ∫ (z : Config 2), gs |ka s k| 0 (z 0 - z 1) * (ρ (z 0) * σ (z 1))
  rw [integral_finsetSum _ fun k _ => by have := (gs_abs (ka s k) 0).weight; generalize gs _ _ = G at *; fun_prop]; scg k _
  --> k : ℕ;  hj✝ : k < kn s
  --> ⊢ ∫ (a_1 : Config 2), kc s k * gs |ka s k| 0 (a_1 0 - a_1 1) * (a * ρ (a_1 0) * (b * σ (a_1 1))) = …
  rw [← integral_const_mul]; congr 1; ext; /-> x✝ : Config 2  ⊢ kc s k * gs |ka s k| 0 (x✝ 0 - x✝ 1) * (a * ρ (x✝ 0) * (b * σ (x✝ 1))) = a * b * kc s k * (gs |ka s k| 0 (x✝ 0 - x✝ 1) * (ρ (x✝ 0) * σ (x✝ 1))) -/ ring
lemma eri_eq (A : Ang.Facts) (B : Bas.Facts) {s p q r u} (hs : s < 4) (h1 : p < nn s) (h2 : q < nn s) (h3 : r < nn s) (h4 : u < nn s) :
    II (ker s) (fun x => ph s p x * ph s q x) (fun x => ph s r x * ph s u x) = eri s p q r u := by
  have t7 {p} (h : p < nn s) := (B.2.1 s hs p h).1
  --> t7 : ∀ {p : ℕ}, p < nn s → ot s p < 7
  have b {p} (h : p < nn s) := B.1 s hs (mt (ot s p)) (mt5 (by have := t7 h; /-> h1 : p✝ < nn s;  h : p < nn s;  this : ot s p < 7  ⊢ ot s p < 9 -/ omega))
  --> b : ∀ {p : ℕ}, p < nn s → npr s (mt (ot s p)) ≤ 80 ∧ npr s (mt (ot s p)) ≤ nd s (mt (ot s p)) ∧ nor s (mt (ot s p)) ≤ 80 ∧ ∀ i < nor s (mt (ot s p)), 0 < gsW s (mt (ot s p)) i i
  have d {p} (h : p < nn s) : orad s p / 80 = mt (ot s p) ∧ orad s p % 80 = oa s p := by
    have := (b h).2.2.1; have := (B.2.1 s hs p h).2.1; unfold orad; /-> this✝ : nor s (mt (ot s p)) ≤ 80;  this : oa s p < nor s (mt (ot s p))  ⊢ (mt (ot s p) * 80 + oa s p) / 80 = mt (ot s p) ∧ (mt (ot s p) * 80 + oa s p) % 80 = oa s p -/ omega
  have e {p i} (h : p < nn s) (hi : i < npr s (mt (ot s p))) : (mt (ot s p)*80+i)/80 = mt (ot s p) ∧ (mt (ot s p)*80+i)%80 = i := by have := (b h).1; /-> this : npr s (mt (ot s p)) ≤ 80 -/ omega
  simp only [eri, em4_eq, mm _ (ef4c s _ _ _)]
  --> ⊢ … = ∑ x ∈ range (angn (ot s p) (ot s q) (ot s r) (ot s u)), ef4 s (angb (ot s p) (ot s q) (ot s r) (ot s u) x) (max (orad s r) (orad s u)) (min (orad s r) (orad s u)) (orad s p) (orad s q) * angc (ot s p) (ot s q) (ot s r) (ot s u) x
  simp only [ef4_eq, mm _ (ef2c s _ _ _)]
  --> ⊢ … = ∑ x ∈ …, (con s (orad s p) fun j => con s (orad s q) fun k => ef2 s … j k (orad s r) (orad s u)) * …
  simp only [ef2_eq, con, d h1, d h2, d h3, d h4, ph, orb, cmb]
  rw [push4, II_4 (ker_s s) (by fun_prop) (by fun_prop) (by fun_prop) (by fun_prop)]
  scg i hi; congr 1; scg j hj; congr 1; scg k hk; congr 1; scg l hl; congr 1
  --> i : ℕ;  hi : i < npr s (mt (ot s p));  j : ℕ;  hj : j < npr s (mt (ot s q));  k : ℕ
  --> hk : k < npr s (mt (ot s r));  l : ℕ;  hl : l < npr s (mt (ot s u))
  --> ⊢ (II (ker s) (fun x => bf s (ot s p) i x * bf s (ot s q) j x) fun x => bf s (ot s r) k x * bf s (ot s u) l x) = ∑ e ∈ …, ef0 s (angb (ot s p) (ot s q) (ot s r) (ot s u) e) (mt (ot s p) * 80 + i) (mt (ot s q) * 80 + j) (mt (ot s r) * 80 + k) (mt (ot s u) * 80 + l) * angc (ot s p) (ot s q) (ot s r) (ot s u) e
  simp only [ef0, prK, prP, prp, e h1 hi, e h2 hj, e h3 hk, e h4 hl, bf]
  have m (t t') {a b : ℝ} (h : 0 < a+b) (z w x) : chi t a z x * chi t' b w x = gfac a z b w * (hp t x * (hp t' x * gs (a+b) (gctr a z b w) x)) := by
    unfold chi; /-> ⊢ hp t x * gs a z x * (hp t' x * gs b w x) = gfac a z b w * (hp t x * (hp t' x * gs (a + b) (gctr a z b w) x)) -/ linear_combination hp t x * hp t' x * gs_mul h z w x
  have ps {m i m' j} := add_pos (eA_pos s m i) (eA_pos s m' j)
  --> ps : ∀ {m i m' j : ℕ}, 0 < eA s m i + eA s m' j  ⊢ (long)
  have R (t t') {p : ℝ} (h : 0 < p) (P) : Rapid fun x => hp t x * (hp t' x * gs p P x) := by have := gs_t h P; have := hp_t t; have := hp_t t'; /-> this✝¹ : Trial (gs p P);  this✝ : Tempered (hp t);  this : Tempered (hp t') -/ fun_prop
  simp only [m _ _ ps]; rw [II_ker s (R _ _ ps _) (R _ _ ps _)]
  simp only [ang2 A (t7 h1) (t7 h2) (t7 h3) (t7 h4) ps ps (abs_nonneg _), rprim_eq, mul_sum, sum_mul]
  rw [sum_comm]; scg e _; scg k _; /-> hk : k✝ < npr s (mt (ot s r));  e : ℕ;  hj✝¹ : e < angn (ot s p) (ot s q) (ot s r) (ot s u);  hj✝ : k < kn s  ⊢ (long) -/ ring
end W
end
end

-- Module Low
def Low.Facts : Prop :=
  (∀ «s» : ℕ, «s» < (2 : ℕ) → (((0 : ℝ) < (Numerics.«wid» «s»)) ∧ (((0 : ℝ) ≤ (Numerics.«kap» «s»)) ∧ (∀ «c» : ℕ, «c» < (3 : ℕ) → (((0 : ℝ) < (Numerics.«hyc» «s» «c»)) ∧ ((∀ «e» : ℕ, «e» < (2 : ℕ) → ((0 : ℝ) < (Numerics.«clw» «s» «c» «e»))) ∧ (∀ «i» : ℕ, «i» < (9000 : ℕ) → … (the rest restates the numerics in Lean)
section
noncomputable section
namespace W
open QM Finset Numerics Real
local notation "mt" => Numerics.mt
lemma expd_sym (cn cb cp f) {M : ℕ → ℕ → ℕ → ℝ} (h : ∀ b i j, M b i j = M b j i) (x y) : expd cn cb cp f f M x y = expd cn cb cp f f M y x := by
  unfold expd; rw [sum_comm]; scg u _; scg v _
  --> u : ℕ;  hj✝¹ : u < cn y;  v : ℕ;  hj✝ : v < cn x
  --> ⊢ (if cb x v = cb y u then f x v * M (cb x v) (cp x v) (cp y u) * f y u else 0) = if cb y u = cb x v then f y u * M (cb y u) (cp y u) (cp x v) * f x v else 0
  by_cases q : cb x v = cb y u
  --> q : cb x v = cb y u
  · simp only [q, if_true]; rw [h]; /-> ⊢ f x v * M (cb y u) (cp y u) (cp x v) * f y u = f y u * M (cb y u) (cp y u) (cp x v) * f x v -/ ring
  --> q : ¬cb x v = cb y u
  · simp [q, Ne.symm q]
lemma Gam_sw (Ψ : Fock) (φ : ℕ → Space → ℝ) (p q r u : ℕ) : Gam Ψ φ q p u r = Gam Ψ φ p q r u := by
  unfold Gam; rw [sum_comm]; refine sum_congr rfl fun a _ => sum_congr rfl fun b _ => ?_
  --> a : ℕ;  x✝¹ : a ∈ range 2;  b : ℕ;  x✝ : b ∈ range 2
  --> ⊢ inner ℝ ((Fock.destroy a (φ p)) ((Fock.destroy b (φ q)) Ψ)) ((Fock.destroy a (φ r)) ((Fock.destroy b (φ u)) Ψ)) = inner ℝ ((Fock.destroy b (φ q)) ((Fock.destroy a (φ p)) Ψ)) ((Fock.destroy b (φ u)) ((Fock.destroy a (φ r)) Ψ))
  rw [Fock.destroy_destroy (f := φ p) (g := φ q) a b Ψ, Fock.destroy_destroy (f := φ r) (g := φ u) a b Ψ, inner_neg_neg]
lemma s4_sw (n : ℕ) (Y Z G : ℕ → ℕ → ℕ → ℕ → ℝ) (h : ∀ p q r u, G q p u r = G p q r u) (z : ∀ p q r u, Z p q r u = (Y p q r u + Y q p u r)/2) :
    (s4 n fun p q r u => Y p q r u * G p q r u) = s4 n fun p q r u => Z p q r u * G p q r u := by
  have a : (s4 n fun p q r u => Y p q r u * G p q r u) = s4 n fun p q r u => Y q p u r * G q p u r := (s4a _ _).trans (s4c _ _)
  have b : (s4 n fun p q r u => Y p q r u * G p q r u) + (s4 n fun p q r u => Y q p u r * G q p u r) = (s4 n fun p q r u => Z p q r u * G p q r u) + s4 n fun p q r u => Z p q r u * G p q r u := by
    rw [s4add, s4add]; refine congrArg (s4 n) ?_; funext p q r u; rw [h p q r u, z]; /-> p q r u : ℕ  ⊢ Y p q r u * G p q r u + Y q p u r * G p q r u = (Y p q r u + Y q p u r) / 2 * G p q r u + (Y p q r u + Y q p u r) / 2 * G p q r u -/ ring
  linarith
def wrad (s : ℕ) (r : ℝ) := 1/r - softCoulomb (wmu s) r + csh s
def vtrue (s : ℕ) (x : Space) := ∑ c ∈ range 3, (-nuZ s c/‖x-ax (nuz s c)‖ + ∑ e ∈ range 2, clq s c e * softCoulomb (clm s c e) ‖x-ax (nuz s c)‖)
@[fun_prop] lemma vtrue_w (s) : Weight (vtrue s) := by unfold vtrue; /-> ⊢ Weight fun x => ∑ c ∈ range 3, (-nuZ s c / ‖x - ax (nuz s c)‖ + ∑ e ∈ range 2, clq s c e * softCoulomb (clm s c e) ‖x - ax (nuz s c)‖) -/ fun_prop
lemma dm {x n : ℕ} (h : x < n*n) : x/n < n ∧ x%n < n := ⟨Nat.div_lt_of_lt_mul h, Nat.mod_lt _ (by rcases n with _ | n <;> simp_all)⟩
section
variable (A : Ang.Facts) (B : Bas.Facts) (O : One.Facts) (L : Low.Facts) {s : ℕ} (hs : s < 2)
include L hs
lemma wu {r : ℝ} (hr : 0 < r) : 0 < krad s r ∧ 1/krad s r ≤ wrad s r := by
  have p (i) : 0 ≤ umesh i := by
    unfold umesh; split_ifs
    --> h✝ : i = 0 ∨ i = 400000  ⊢ 0 ≤ 0
    · rfl
    --> h✝¹ : ¬(i = 0 ∨ i = 400000);  h✝ : i < 390000  ⊢ 0 ≤ (rexp (↑(i + 5) / 50000) - 1) / 100
    · exact div_nonneg (sub_nonneg.2 (one_le_exp (by positivity))) (by norm_num)
    --> h✝¹ : ¬(i = 0 ∨ i = 400000);  h✝ : ¬i < 390000  ⊢ 0 ≤ rexp (↑(i - 390000) / 500) * 24.4
    · positivity
  have z : umesh 0 = 0 := by simp [umesh]
  have z' : umesh 400000 = 0 := by simp [umesh]
  have one {n f P B} (i) (h : Minorant (umesh i) n f P) (c : B ≤ P (umesh i) (umesh (i+1)) 0 + ∑ k ∈ range n, min 0 (P (umesh i) (umesh (i+1)) (k+1))) (m : r ∈ Set.Icc (umesh i) (umesh (i+1))) : B ≤ f r :=
    Minorant.le (g := fun k => umesh (i+k)) (m := 1) h (fun j hj => by obtain rfl : j = 0 := (by omega); exact c) one_pos (p _) hr m.1 (.inr m.2)
  have s0 := softCoulomb_le (wmu s) hr
  --> s0 : softCoulomb (wmu s) r ≤ 1 / r
  suffices ∃ t, 0 < t ∧ t ≤ krad s r ∧ 1/t ≤ wrad s r by
    --> this : ∃ t, 0 < t ∧ t ≤ krad s r ∧ 1 / t ≤ wrad s r
    obtain ⟨t, a, b, c⟩ := this; /-> t : ℝ;  a : 0 < t;  b : t ≤ krad s r;  c : 1 / t ≤ wrad s r -/ exact ⟨by linarith, le_trans (by gcongr) c⟩
  rcases le_total r (umesh 399999) with h | h
  --> h : r ≤ umesh 399999
  · obtain ⟨i, hi, m⟩ := exists_mesh_cell umesh (m := 399999) (x := r) (by simp) ⟨by linarith, h⟩
    --> i : ℕ;  hi : i < 399999;  m : r ∈ Set.Icc (umesh i) (umesh (i + 1))
    obtain ⟨a, b, -, c⟩ := L.2.1 s hs i (by omega)
    --> a : 0 < ulo s i;  b : umesh i < umesh (i + 1) ∨ i = 399999
    --> c : 1 / ulo s i - csh s ≤ if i < 390000 then wP s (umesh i) (umesh (i + 1)) 0 + ∑ k ∈ range 1, min 0 (wP s (umesh i) (umesh (i + 1)) (k + 1)) else 0
    refine ⟨_, a, one (n := 3) i (Minorant.sum (J := kn s) fun j _ => minorant_gaussian (kc s j) (abs_nonneg (ka s j))) ?_ m, ?_⟩
    --> ⊢ ulo s i ≤ ∑ j ∈ range (kn s), qm_below_gaussian (kc s j) |ka s j| 3 (umesh i) (umesh (i + 1)) 0 + ∑ k ∈ range 3, min 0 (∑ j ∈ range (kn s), qm_below_gaussian (kc s j) |ka s j| 3 (umesh i) (umesh (i + 1)) (k + 1))
    · rw [ulo, ulow, if_pos (b.resolve_right (by omega))]; /-> ⊢ uP s (umesh i) (umesh (i + 1)) 0 + ∑ k ∈ range 3, min 0 (uP s (umesh i) (umesh (i + 1)) (k + 1)) ≤ … -/ exact le_rfl
    --> ⊢ 1 / ulo s i ≤ wrad s r
    · unfold wrad; split_ifs at c
      --> h✝ : i < 390000;  c : 1 / ulo s i - csh s ≤ …  ⊢ 1 / ulo s i ≤ 1 / r - softCoulomb (wmu s) r + csh s
      · have := one (n := 1) i ((minorant_poles 0 1 (by simp)).add (minorant_soft (-1) (wmu s))) c m
        --> this : 1 / ulo s i - csh s ≤ 0 / r ^ 2 + 1 / r + -1 * softCoulomb (wmu s) r
        simp only [zero_div] at this; /-> this : 1 / ulo s i - csh s ≤ 0 + 1 / r + -1 * softCoulomb (wmu s) r -/ linarith
      --> h✝ : ¬i < 390000;  c : 1 / ulo s i - csh s ≤ 0  ⊢ 1 / ulo s i ≤ 1 / r - softCoulomb (wmu s) r + csh s
      · linarith
  --> h : umesh 399999 ≤ r
  · obtain ⟨a, -, -, c⟩ := L.2.1 s hs 399999 (by omega)
    --> a : 0 < ulo s 399999
    --> c : 1 / ulo s 399999 - csh s ≤ if 399999 < 390000 then wP s (umesh 399999) (umesh (399999 + 1)) 0 + ∑ k ∈ range 1, min 0 (wP s (umesh 399999) (umesh (399999 + 1)) (k + 1)) else 0
    rw [if_neg (by omega)] at c
    --> c : 1 / ulo s 399999 - csh s ≤ 0
    refine ⟨_, a, ?_, by unfold wrad; /-> ⊢ 1 / ulo s 399999 ≤ 1 / r - softCoulomb (wmu s) r + csh s -/ linarith⟩
    --> ⊢ ulo s 399999 ≤ krad s r
    rw [ulo, ulow, if_neg (by rw [show 399999+1 = 400000 from rfl, z']; /-> ⊢ ¬umesh 399999 < 0 -/ exact (p _).not_gt)]
    --> ⊢ (∑ j ∈ range (kn s), if ka s j = 0 then kc s j else min 0 (kc s j * rexp (-|ka s j| * umesh 399999 ^ 2))) ≤ krad s r
    refine sum_le_sum fun j _ => ?_
    --> j : ℕ;  x✝ : j ∈ range (kn s)
    --> ⊢ (if ka s j = 0 then kc s j else …) ≤ kc s j * rexp (-|ka s j| * r ^ 2)
    split_ifs with q
    --> q : ka s j = 0  ⊢ kc s j ≤ kc s j * rexp (-|ka s j| * r ^ 2)
    · simp [q]
    --> q : ¬ka s j = 0
    --> ⊢ min 0 (kc s j * rexp (-|ka s j| * umesh 399999 ^ 2)) ≤ kc s j * rexp (-|ka s j| * r ^ 2)
    rcases le_total (kc s j) 0 with z | z
    --> z : kc s j ≤ 0
    · exact min_le_of_right_le ((emono _ _ (R := 0) (p _) h).1 z)
    --> z : 0 ≤ kc s j
    · exact min_le_of_left_le (by positivity)
lemma zpsd (f) (hf : f < 3) : psd (nn s*nn s) (zex s (f+1)) :=
  have h := L.2.2.1 s hs (f+1) (by omega)
  psd_expd (cn := frn s (f+1)) (cb := frb s (f+1)) (cp := frp s (f+1)) (sz := fun b => bsz s (f+1) (brep s (f+1) b)) (M := zblk s (f+1)) h.1 (frc s (f+1)) fun b hb => L.2.2.2.1 s hs f hf _ (h.2 b hb)
include A B
lemma pinv (z : ℕ → ℝ) : ∃ c : ℕ → ℝ, quad (nn s*nn s) (yfull s) z ≤ 2 * ∑ i ∈ range (nn s*nn s), c i * z i - quad (nn s*nn s) (ufull s) c := by
  obtain ⟨-, -, h, -, -, a, b, c, -⟩ := L
  --> h : ∀ s < 2, ∀ f < 4, (∀ x < nn s * nn s, ∀ u < frn s f x, frb s f x u < nblk s f ∧ frp s f x u < bsz s f (brep s f (frb s f x u))) ∧ ∀ b < nblk s f, brep s f b < nrep s f
  --> a : ∀ s < 2, ∑ b ∈ range (nblk s 0), bsz s 0 (brep s 0 b) = nn s * nn s ∧ ↑(nn s * nn s) * ETA ≤ EPS ∧ ∀ x < nn s * nn s, ∀ y < nn s * nn s, exI s x y = if x = y then 1 else 0
  --> b : ∀ s < 2, ∀ x < nn s * nn s, ∀ y < x + 1, |2 * (exU s x y - ufull s x y) - if x = y then EPS else 0| ≤ ETA ∧ |2 * exY s x y - yfull s x y - yfull s y x - if x = y then EPS else 0| ≤ ETA
  --> c : ∀ s < 2, ∀ b < nrep s 0, (∀ i < bsz s 0 b, rws (boff s 0 b + i) = s ∧ rwb (boff s 0 b + i) = b ∧ rwi (boff s 0 b + i) = i) ∧ psd (bsz s 0 b) fun i j => pent s b i j
  have h := h s hs 0 (by omega)
  --> h : (∀ x < nn s * nn s, ∀ u < frn s 0 x, frb s 0 x u < nblk s 0 ∧ frp s 0 x u < bsz s 0 (brep s 0 (frb s 0 x u))) ∧ ∀ b < nblk s 0, brep s 0 b < nrep s 0
  obtain ⟨a1, a2, a3⟩ := a s hs
  --> a1 : ∑ b ∈ range (nblk s 0), bsz s 0 (brep s 0 b) = nn s * nn s;  a2 : ↑(nn s * nn s) * ETA ≤ EPS
  --> a3 : ∀ x < nn s * nn s, ∀ y < nn s * nn s, exI s x y = if x = y then 1 else 0
  have us (b i j) : urep s b i j = urep s b j i := by rw [urep, urep, max_comm, min_comm]
  have ys (b i j) : yrep s b i j = yrep s b j i := by rw [yrep, yrep, max_comm, min_comm]
  have e0 : 0 < ETA := by norm_num [ETA]
  refine block_inv (cn := frn s 0) (cb := frb s 0) (cp := frp s 0) (sz := fun b => bsz s 0 (brep s 0 b)) (f := frc s 0) (g := frd s 0) (U' := ublk s) (Y' := yblk s) h.1 a1 (by simpa only [exI, iblk, expd, Nat.cast_one, Nat.cast_zero] using a3) (near e0.le a2 fun x hx y hy => ?_) (near e0.le a2 fun x hx y hy => ?_) (fun k hk => ?_) z
  --> x : ℕ;  hx : x < nn s * nn s;  y : ℕ;  hy : y < x + 1
  --> ⊢ |expd (frn s 0) (frb s 0) (frp s 0) (frd s 0) (frd s 0) (ublk s) x y - ufull s x y + (expd (frn s 0) (frb s 0) (frp s 0) (frd s 0) (frd s 0) (ublk s) y x - ufull s y x) - if x = y then EPS else 0| ≤ ETA
  · refine le_of_eq_of_le ?_ (b s hs x hx y hy).1
    --> ⊢ … = |2 * (exU s x y - ufull s x y) - if x = y then EPS else 0|
    have hy : y < nn s*nn s := by omega
    have s4 : s < 4 := by omega
    rw [expd_sym _ _ _ _ (M := ublk s) (fun _ => us _) y x, show ufull s y x = ufull s x y by
      rw [ufull, ufull, ← eri_eq A B s4 (dm hx).1 (dm hy).1 (dm hx).2 (dm hy).2, ← eri_eq A B s4 (dm hy).1 (dm hx).1 (dm hy).2 (dm hx).2]; simp only [mul_comm], two_mul]; /-> ⊢ |… + (expd (frn s 0) (frb s 0) (frp s 0) (frd s 0) (frd s 0) (ublk s) x y - ufull s x y) - if x = y then EPS else 0| = |exU s x y - ufull s x y + (exU s x y - ufull s x y) - if x = y then EPS else 0| -/ rfl
  --> x : ℕ;  hx : x < nn s * nn s;  y : ℕ;  hy : y < x + 1
  --> ⊢ |expd (frn s 0) (frb s 0) (frp s 0) (frc s 0) (frc s 0) (yblk s) x y - yfull s x y + (expd (frn s 0) (frb s 0) (frp s 0) (frc s 0) (frc s 0) (yblk s) y x - yfull s y x) - if x = y then EPS else 0| ≤ ETA
  · refine le_of_eq_of_le ?_ (b s hs x hx y hy).2
    --> ⊢ … = |2 * exY s x y - yfull s x y - yfull s y x - if x = y then EPS else 0|
    rw [expd_sym _ _ _ _ (M := yblk s) (fun _ => ys _) y x]; congr 2; change exY s x y - _ + (exY s x y - _) = _; /-> ⊢ exY s x y - yfull s x y + (exY s x y - yfull s y x) = 2 * exY s x y - yfull s x y - yfull s y x -/ ring
  --> k : ℕ;  hk : k < nblk s 0
  --> ⊢ ∀ (z : ℕ → ℝ), ∃ c, quad (bsz s 0 (brep s 0 k)) (yblk s k) z ≤ 2 * ∑ i ∈ range (bsz s 0 (brep s 0 k)), c i * z i - quad (bsz s 0 (brep s 0 k)) (ublk s k) c
  · obtain ⟨r, p⟩ := c s hs _ (h.2 k hk)
    --> r : ∀ i < bsz s 0 (brep s 0 k), rws (boff s 0 (brep s 0 k) + i) = s ∧ rwb (boff s 0 (brep s 0 k) + i) = brep s 0 k ∧ rwi (boff s 0 (brep s 0 k) + i) = i
    --> p : psd (bsz s 0 (brep s 0 k)) fun i j => pent s (brep s 0 k) i j
    change ∀ z, ∃ c : ℕ → ℝ, quad _ (yrep s (brep s 0 k)) z ≤ _ - quad _ (urep s (brep s 0 k)) c
    --> ⊢ ∀ (z : ℕ → ℝ), ∃ c, quad (bsz s 0 (brep s 0 k)) (yrep s (brep s 0 k)) z ≤ … - quad (bsz s 0 (brep s 0 k)) (urep s (brep s 0 k)) c
    generalize brep s 0 k = b at *
    --> b : ℕ
    --> r : ∀ i < bsz s 0 b, rws (boff s 0 b + i) = s ∧ rwb (boff s 0 b + i) = b ∧ rwi (boff s 0 b + i) = i
    --> p : psd (bsz s 0 b) fun i j => pent s b i j
    --> ⊢ ∀ (z : ℕ → ℝ), ∃ c, quad (bsz s 0 b) (yrep s b) z ≤ 2 * ∑ i ∈ range (bsz s 0 b), c i * z i - quad (bsz s 0 b) (urep s b) c
    refine uyu e0 fun x => (quad_nonneg p x).trans_eq (quad_sym (fun i hi j hj => ?_) x)
    --> x : ℕ → ℝ;  i : ℕ;  hi : i < bsz s 0 b;  j : ℕ;  hj : j < bsz s 0 b
    --> ⊢ pent s b i j + pent s b j i = ((urep s b i j - if i = j then ETA else 0) - bil (bsz s 0 b) (yrep s b) (fun x => urep s b x i) fun x => urep s b x j) + ((urep s b j i - if j = i then ETA else 0) - bil (bsz s 0 b) (yrep s b) (fun x => urep s b x j) fun x => urep s b x i)
    have u (i) (hi : i < bsz s 0 b) (j) (hj : j < bsz s 0 b) : uyuf (bsz s 0 b) (boff s 0 b+i) (boff s 0 b+j) = bil (bsz s 0 b) (yrep s b) (urep s b · i) (urep s b · j) := by
      rw [bil_eq, uyuf]; scg k hk; simp only [tYU, tU, tY, r i hi, r j hj, r k hk, hk, if_true]; congr 1; scg l hl; /-> hk✝ : k✝ < nblk s 0;  hk : k < bsz s 0 b;  l : ℕ;  hl : l < bsz s 0 b  ⊢ ((if l < bsz s 0 b then yrep s b k l else 0) * if l < bsz s 0 b then urep s b l j else 0) = yrep s b k l * urep s b l j -/ simp only [hl, if_true]
    have sy (x y) : bil (bsz s 0 b) (yrep s b) x y = bil (bsz s 0 b) (yrep s b) y x := by
      unfold bil; rw [sum_comm]; scg k _; scg l _; rw [ys]; /-> hk : k✝ < nblk s 0;  hj✝¹ : k < bsz s 0 b;  l : ℕ;  hj✝ : l < bsz s 0 b  ⊢ x l * yrep s b k l * y k = y k * yrep s b k l * x l -/ ring
    simp only [pent, u i hi j hj, u j hj i hi]; rw [sy (urep s b · j), us b j i]
    split_ifs <;> first | omega | (push_cast; ring)
lemma pair_ineq {u : Config 2 → ℝ} (hu : Test u) : ∑ a ∈ range (nn s*nn s), ∑ b ∈ range (nn s*nn s), yfull s a b * ((∫ y, ph s (a/nn s) (y 0) * ph s (a%nn s) (y 1) * u y) * ∫ y, ph s (b/nn s) (y 0) * ph s (b%nn s) (y 1) * u y) ≤ ∫ y, wrad s ‖y 0-y 1‖ * u y^2 := by
  obtain ⟨c, h⟩ := pinv A B L hs fun a => ∫ y, ph s (a/nn s) (y 0) * ph s (a%nn s) (y 1) * u y
  --> c : ℕ → ℝ
  --> h : (quad (nn s * nn s) (yfull s) fun a => ∫ (y : Config 2), ph s (a / nn s) (y 0) * ph s (a % nn s) (y 1) * u y) ≤ (2 * ∑ i ∈ range (nn s * nn s), c i * ∫ (y : Config 2), ph s (i / nn s) (y 0) * ph s (i % nn s) (y 1) * u y) - quad (nn s * nn s) (ufull s) c
  refine le_of_eq_of_le (by unfold quad; scg a _; scg b _; ring) (h.trans ?_)
  --> ⊢ (2 * ∑ i ∈ range (nn s * nn s), c i * ∫ (y : Config 2), ph s (i / nn s) (y 0) * ph s (i % nn s) (y 1) * u y) - quad (nn s * nn s) (ufull s) c ≤ …
  obtain ⟨g, hg⟩ : ∃ g : ℕ → Config 2 → ℝ, ∀ a y, g a y = ph s (a/nn s) (y 0) * ph s (a%nn s) (y 1) := ⟨_, fun _ _ => rfl⟩
  have gr (a) : Rapid (g a) := by rw [funext (hg a)]; /-> ⊢ Rapid fun x => ph s (a / nn s) (x 0) * ph s (a % nn s) (x 1) -/ fun_prop
  have kw := (ker_s s).weight
  --> kw : Weight (ker s)
  have e : quad (nn s*nn s) (ufull s) c = ∫ y, ker s (y 0-y 1) * ((∑ a ∈ range (nn s*nn s), c a * g a y) * ∑ a ∈ range (nn s*nn s), c a * g a y) := by
    simp only [sum_mul]; simp only [mul_sum]; isplit; unfold quad; scg a ha; scg b hb
    --> a : ℕ;  ha : a < nn s * nn s;  b : ℕ;  hb : b < nn s * nn s
    --> ⊢ c a * ufull s a b * c b = ∫ (a_1 : Config 2), ker s (a_1 0 - a_1 1) * (c a * g a a_1 * (c b * g b a_1))
    rw [ufull, ← eri_eq A B (by omega) (dm ha).1 (dm hb).1 (dm ha).2 (dm hb).2, II, ← integral_const_mul, ← integral_mul_const]; congr 1; ext y; simp only [hg]; /-> y : Config 2  ⊢ c a * (ker s (y 0 - y 1) * (ph s (a / nn s) (y 0) * ph s (b / nn s) (y 0) * (ph s (a % nn s) (y 1) * ph s (b % nn s) (y 1)))) * c b = ker s (y 0 - y 1) * (c a * (ph s (a / nn s) (y 0) * ph s (a % nn s) (y 1)) * (c b * (ph s (b / nn s) (y 0) * ph s (b % nn s) (y 1)))) -/ ring
  have f : ∑ a ∈ range (nn s*nn s), c a * ∫ y, g a y * u y = ∫ y, (∑ a ∈ range (nn s*nn s), c a * g a y) * u y := by simp only [sum_mul, mul_assoc]; /-> ⊢ … = ∫ (y : Config 2), ∑ x ∈ range (nn s * nn s), c x * (g x y * u y) -/ isplit
  simp only [← hg]; rw [e, f, ← integral_const_mul, ← integral_sub (by fun_prop) (by fun_prop)]
  --> ⊢ ∫ (a : Config 2), 2 * ((∑ a_1 ∈ range (nn s * nn s), c a_1 * g a_1 a) * u a) - ker s (a 0 - a 1) * ((∑ a_1 ∈ range (nn s * nn s), c a_1 * g a_1 a) * ∑ a_1 ∈ range (nn s * nn s), c a_1 * g a_1 a) ≤ …
  refine integral_mono_ae (by fun_prop) (by unfold wrad; fun_prop) (ae_distinct.mono fun y hy => ?_)
  --> y : Config 2;  hy : ∀ (i j : Fin 2), i ≠ j → y i ≠ y j
  --> ⊢ (fun a => …) y ≤ (fun y => wrad s ‖y 0 - y 1‖ * u y ^ 2) y
  obtain ⟨a, b⟩ := wu L hs (norm_pos_iff.2 (sub_ne_zero.2 (hy 0 1 (by simp))))
  --> a : 0 < krad s ‖y 0 - y 1‖;  b : 1 / krad s ‖y 0 - y 1‖ ≤ wrad s ‖y 0 - y 1‖
  refine le_trans ?_ (mul_le_mul_of_nonneg_right b (sq_nonneg _))
  --> ⊢ … ≤ 1 / krad s ‖y 0 - y 1‖ * u y ^ 2
  simp only [ker_eq]; generalize ∑ a ∈ range (nn s*nn s), c a * g a y = G
  --> G : ℝ  ⊢ 2 * (G * u y) - krad s ‖y 0 - y 1‖ * (G * G) ≤ 1 / krad s ‖y 0 - y 1‖ * u y ^ 2
  rw [one_div, le_inv_mul_iff₀ a]; /-> ⊢ krad s ‖y 0 - y 1‖ * (2 * (G * u y) - krad s ‖y 0 - y 1‖ * (G * G)) ≤ u y ^ 2 -/ linarith [sq_nonneg (u y - krad s ‖y 0-y 1‖*G)]
include O
lemma one_ineq {u} (hu : Test u) : (∑ c ∈ range 3, vB s c - kap s * dtot s) * ∫ x, u x^2 ≤ (∫ x, gradSq u x)/2 + (∫ x, vtrue s x * u x^2) - ∑ p ∈ range (nn s), ∑ q ∈ range (nn s), lam s p q * (ip (ph s p) u * ip (ph s q) u) + kap s * ∑ t ∈ range 9, ∑ j ∈ range (nfl s (mt t)), ip (fl s t j) u * ip (fl s t j) u := by
  obtain ⟨-, k, h⟩ := L.1 s hs
  --> k : 0 ≤ kap s
  --> h : ∀ c < 3, 0 < hyc s c ∧ (∀ e < 2, 0 < clw s c e) ∧ ∀ i < 9000, vB s c ≤ nucP s c (pmesh i) (pmesh (i + 1)) 0 + ∑ k ∈ range 4, min 0 (nucP s c (pmesh i) (pmesh (i + 1)) (k + 1))
  have a := mul_nonneg k (onebody A B O hs hu.trial)
  --> a : 0 ≤ kap s * ((form₁ (vpot s 3) u u + dtot s * ip u u + quad (nn s) (fun p q => if ot s p = ot s q then lamh s (mt (ot s p)) (oa s p) (oa s q) else 0) fun p => ip (ph s p) u) + ∑ t ∈ range 9, ∑ j ∈ range (nfl s (mt t)), ip (fl s t j) u * ip (fl s t j) u)
  have b := quad_nonneg (L.2.2.2.2.1 s hs) fun p => ip (ph s p) u
  --> b : 0 ≤ quad (nn s) (fun p q => -lam s p q - kap s * if ot s p = ot s q then lamh s (mt (ot s p)) (oa s p) (oa s q) else 0) fun p => ip (ph s p) u
  rw [quad_sub, quad_neg, quad_mul] at b
  --> b : 0 ≤ (-quad (nn s) (lam s) fun p => ip (ph s p) u) - kap s * quad (nn s) (fun p q => …) fun p => ip (ph s p) u
  have e : ∑ p ∈ range (nn s), ∑ q ∈ range (nn s), lam s p q * (ip (ph s p) u * ip (ph s q) u) = quad (nn s) (fun p q => lam s p q) fun p => ip (ph s p) u := by unfold quad; scg p _; scg q _; /-> p : ℕ;  hj✝¹ : p < nn s;  q : ℕ;  hj✝ : q < nn s  ⊢ … = (fun p => ip (ph s p) u) p * (fun p q => lam s p q) p q * (fun p => ip (ph s p) u) q -/ ring
  have c : ∫ x, ((∑ c ∈ range 3, vB s c) * u x^2 + kap s * (vpot s 3 x * u x^2)) ≤ ∫ x, (vtrue s x * u x^2 + ∑ c ∈ range 3, hyc s c * (1/‖x-ax (nuz s c)‖^2 * u x^2)) := by
    refine integral_mono_ae (by fun_prop) (by fun_prop) ((ae_all_iff.2 fun c : ℕ => volume.ae_ne (ax (nuz s c))).mono fun x hx => ?_)
    --> x : Space;  hx : ∀ (i : ℕ), x ≠ ax (nuz s i)  ⊢ (fun x => …) x ≤ (fun x => …) x
    simp only [← mul_assoc, ← sum_mul, ← add_mul]; refine mul_le_mul_of_nonneg_right ?_ (sq_nonneg _)
    --> ⊢ ∑ c ∈ range 3, vB s c + kap s * vpot s 3 x ≤ vtrue s x + ∑ i ∈ range 3, hyc s i * (1 / ‖x - ax (nuz s i)‖ ^ 2)
    rw [vpot_3, vtrue, mul_sum, ← sum_add_distrib, ← sum_add_distrib]; refine sum_le_sum fun c hc => ?_
    --> c : ℕ;  hc : c ∈ range 3
    --> ⊢ vB s c + kap s * (vth s c * vrad s c ‖x - ax (nuz s c)‖) ≤ -nuZ s c / ‖x - ax (nuz s c)‖ + ∑ e ∈ range 2, clq s c e * softCoulomb (clm s c e) ‖x - ax (nuz s c)‖ + hyc s c * (1 / ‖x - ax (nuz s c)‖ ^ 2)
    obtain ⟨y, -, p⟩ := h c (mem_range.1 hc)
    --> y : 0 < hyc s c
    --> p : ∀ i < 9000, vB s c ≤ nucP s c (pmesh i) (pmesh (i + 1)) 0 + ∑ k ∈ range 4, min 0 (nucP s c (pmesh i) (pmesh (i + 1)) (k + 1))
    have := pm_le (((minorant_poles (hyc s c) (-nuZ s c) (.inl y)).add (.sum (J := 2) fun e _ => minorant_soft (clq s c e) (clm s c e))).add (.sum (J := vn s c) fun j _ => minorant_gaussian (-(kap s*vth s c*vc s c j)) (abs_nonneg (va s c j)))) p (norm_pos_iff.2 (sub_ne_zero.2 (hx c)))
    --> this : vB s c ≤ hyc s c / ‖x - ax (nuz s c)‖ ^ 2 + -nuZ s c / ‖x - ax (nuz s c)‖ + ∑ j ∈ range 2, clq s c j * softCoulomb (clm s c j) ‖x - ax (nuz s c)‖ + ∑ j ∈ range (vn s c), -(kap s * vth s c * vc s c j) * rexp (-|va s c j| * ‖x - ax (nuz s c)‖ ^ 2)
    simp only [vrad, neg_mul, sum_neg_distrib, mul_assoc, ← mul_sum] at this ⊢
    --> this : vB s c ≤ … + -(kap s * (vth s c * ∑ i ∈ range (vn s c), vc s c i * rexp (-(|va s c i| * ‖x - ax (nuz s c)‖ ^ 2))))
    --> ⊢ vB s c + kap s * (vth s c * ∑ x_1 ∈ range (vn s c), vc s c x_1 * rexp (-(|va s c x_1| * ‖x - ax (nuz s c)‖ ^ 2))) ≤ …
    linear_combination this
  have d := sum_le_sum fun c (hc : c ∈ range 3) => mul_le_mul_of_nonneg_left (hardy hu (ax (nuz s c))) (h c (mem_range.1 hc)).1.le
  --> d : ∑ i ∈ range 3, hyc s i * ∫ (x : Space), 1 / ‖x - ax (nuz s i)‖ ^ 2 * u x ^ 2 ≤ ∑ i ∈ range 3, hyc s i * (4 * ∫ (x : Space), gradSq u x)
  rw [← sum_mul] at d
  --> d : … ≤ (∑ i ∈ range 3, hyc s i) * (4 * ∫ (x : Space), gradSq u x)
  rw [form₁_self (vpot_s _ _).weight hu.trial, show ip u u = ∫ x, u x^2 by simp only [ip, sq]] at a
  --> a : 0 ≤ kap s * (((((∫ (x : Space), gradSq u x) / 2 + ∫ (x : Space), vpot s 3 x * u x ^ 2) + dtot s * ∫ (x : Space), u x ^ 2) + …) + …)
  revert c; isplit; intro c
  --> c : ((∑ c ∈ range 3, vB s c) * ∫ (a : Space), u a ^ 2) + kap s * ∫ (a : Space), vpot s 3 a * u a ^ 2 ≤ (∫ (a : Space), vtrue s a * u a ^ 2) + ∑ x ∈ range 3, hyc s x * ∫ (a : Space), 1 / ‖a - ax (nuz s x)‖ ^ 2 * u a ^ 2
  --> ⊢ … * ∫ (a : Space), u a ^ 2 ≤ ((∫ (x : Space), gradSq u x) / 2 + ∫ (a : Space), vtrue s a * u a ^ 2) - … + …
  have kk : kap s = 1-8*∑ c ∈ range 3, hyc s c := rfl
  rw [e]; /-> ⊢ … ≤ (… - quad (nn s) (fun p q => lam s p q) fun p => ip (ph s p) u) + … -/ linear_combination a + b + c + d + (∫ x, gradSq u x)/2 * kk
theorem lower : elow s ≤ (molecule 14 7 (nuc s)).groundEnergy := by
  rw [(regular_molecule ..).le_groundEnergy_iff_states]
  --> ⊢ ∀ (ψ : (Fin 14 → Space) → ℝ), (molecule 14 7 (nuc s)).IsState ψ → elow s ≤ (molecule 14 7 (nuc s)).energy ψ
  rintro ψ ⟨c1, c2, hP, n1⟩
  --> ψ : (Fin 14 → Space) → ℝ;  c1 : ContDiff ℝ (↑⊤) ψ;  c2 : HasCompactSupport ψ
  --> hP : (molecule 14 7 (nuc s)).Allowed ψ;  n1 : ∫ (x : Fin 14 → Space), ψ x ^ 2 = 1
  have hψ : Test ψ := ⟨c1, c2⟩
  have hr := hψ.rapid
  --> hr : Rapid ψ
  change Pauli 7 ψ at hP
  obtain ⟨w0, k0, h⟩ := L.1 s hs
  --> w0 : 0 < wid s;  k0 : 0 ≤ kap s
  --> h : ∀ c < 3, 0 < hyc s c ∧ (∀ e < 2, 0 < clw s c e) ∧ ∀ i < 9000, vB s c ≤ nucP s c (pmesh i) (pmesh (i + 1)) 0 + ∑ k ∈ range 4, min 0 (nucP s c (pmesh i) (pmesh (i + 1)) (k + 1))
  have ge (p q) : gam (Fock.embed 7 ψ) (ph s) p q = ∑ i, rdm₁ ψ i (ph s p) (ph s q) := by
    rw [sum_by_spin 7]; /-> ⊢ gam (Fock.embed 7 ψ) (ph s) p q = ∑ s_1 ∈ range 2, ∑ i with spin 7 i = s_1, rdm₁ ψ i (ph s p) (ph s q) -/ simp only [gam, Fock.inner_destroy₁ _ hP hr (ph_r ..) (ph_r ..), spinRdm₁]
  have H1 := sum_le_sum fun (i : Fin 14) (_ : i ∈ univ) =>
    have r {f g : Space → ℝ} (hf : Rapid f) (hg : Rapid g) : (Slice.one i).Lifts ψ (fun u => ip f u * ip g u) (rdm₁ ψ i f g) := by
      simpa [ip] using Slice.lifts_matrix (s := Slice.one i) (t := range 2) (f := fun a => if a = 0 then f else g) hr (fun a _ => by split_ifs <;> fun_prop) (fun a b => if a = 0 then (if b = 1 then 1 else 0) else 0)
    (((Slice.one i).lifts_sq hr).const_mul (∑ c ∈ range 3, vB s c - kap s * dtot s)).le
    (((((lifts_gradSq hψ i (.const 1)).div_const 2).add ((Slice.one i).lifts_mean hr (vtrue_w s))).sub (.sum (range (nn s)) fun p _ => .sum (range (nn s)) fun q _ => (r (ph_r s p) (ph_r s q)).const_mul (lam s p q))).add ((Slice.Lifts.sum (range 9) fun t _ => .sum (range (nfl s (mt t))) fun j _ => r (fl_r s t j) (fl_r s t j)).const_mul (kap s))) fun x => by
      --> i : Fin 14;  x✝ : i ∈ univ
      --> r : ∀ {f g : Space → ℝ}, Rapid f → Rapid g → (Slice.one i).Lifts ψ (fun u => ip f u * ip g u) (rdm₁ ψ i f g)
      --> x : Config 14  ⊢ (long)
      simpa only [one_mul] using one_ineq A B O L hs ((Slice.one i).test hψ x)
  --> H1 : ∑ i, (∑ c ∈ range 3, vB s c - kap s * dtot s) * ∫ (x : Config 14), ψ x ^ 2 ≤ ∑ i, (((∫ (x : Config 14), 1 * gradSqOf i ψ x) / 2 + ∫ (x : Config 14), vtrue s ((Slice.one i).get x) * ψ x ^ 2) - ∑ a ∈ range (nn s), ∑ a_1 ∈ range (nn s), lam s a a_1 * rdm₁ ψ i (ph s a) (ph s a_1) + kap s * ∑ a ∈ range 9, ∑ a_1 ∈ range (nfl s (mt a)), rdm₁ ψ i (fl s a a_1) (fl s a a_1))
  simp only [n1, mul_one, one_mul, sum_const, card_univ, Fintype.card_fin, nsmul_eq_mul, Nat.cast_ofNat] at H1
  --> H1 : 14 * … ≤ ∑ x, (((∫ (x_1 : Config 14), gradSqOf x ψ x_1) / 2 + ∫ (x_1 : Config 14), vtrue s ((Slice.one x).get x_1) * ψ x_1 ^ 2) - ∑ a ∈ range (nn s), ∑ a_1 ∈ range (nn s), lam s a a_1 * rdm₁ ψ x (ph s a) (ph s a_1) + kap s * ∑ a ∈ range 9, ∑ a_1 ∈ range (nfl s (mt a)), rdm₁ ψ x (fl s a a_1) (fl s a a_1))
  rw [sum_add_distrib, sum_sub_distrib, sum_add_distrib, ← mul_sum] at H1
  --> H1 : … ≤ (∑ x, … + ∑ x, …) - ∑ x, … + kap s * ∑ i, ∑ a ∈ range 9, ∑ a_1 ∈ range (nfl s (mt a)), rdm₁ ψ i (fl s a a_1) (fl s a a_1)
  have e1 : ∑ i, ∑ p ∈ range (nn s), ∑ q ∈ range (nn s), lam s p q * rdm₁ ψ i (ph s p) (ph s q) = ∑ p ∈ range (nn s), ∑ q ∈ range (nn s), lam s p q * gam (Fock.embed 7 ψ) (ph s) p q := by
    rw [sum_comm]; scg p _; rw [sum_comm]; /-> p : ℕ;  hj✝ : p < nn s  ⊢ ∑ y ∈ range (nn s), ∑ x, lam s p y * rdm₁ ψ x (ph s p) (ph s y) = … -/ simp only [ge, mul_sum]
  have e2 : ∑ i, ∑ t ∈ range 9, ∑ j ∈ range (nfl s (mt t)), rdm₁ ψ i (fl s t j) (fl s t j) ≤ ∑ t ∈ range 9, ∑ j ∈ range (nfl s (mt t)), 2 * fnorm s (mt t) j := by
    rw [sum_comm]; refine sum_le_sum fun t ht => ?_; rw [sum_comm]; refine sum_le_sum fun j _ => ?_
    --> t : ℕ;  ht : t ∈ range 9;  j : ℕ;  x✝ : j ∈ range (nfl s (mt t))
    --> ⊢ ∑ x, rdm₁ ψ x (fl s t j) (fl s t j) ≤ 2 * fnorm s (mt t) j
    rw [sum_by_spin 7, ← fl_n A s (mem_range.1 ht)]
    --> ⊢ ∑ s_1 ∈ range 2, ∑ i with spin 7 i = s_1, rdm₁ ψ i (fl s t j) (fl s t j) ≤ 2 * ip (fl s t j) (fl s t j)
    refine (sum_le_sum fun σ _ => spinRdm₁_le σ hP hr (fl_r s t j)).trans ?_
    --> ⊢ ∑ i ∈ range 2, (∫ (y : Space), fl s t j y ^ 2) * ∫ (x : Config 14), ψ x ^ 2 ≤ 2 * ip (fl s t j) (fl s t j)
    rw [n1]; /-> ⊢ ∑ i ∈ range 2, (∫ (y : Space), fl s t j y ^ 2) * 1 ≤ 2 * ip (fl s t j) (fl s t j) -/ simp [ip, sq]
  have H2 := sum_le_sum fun σ (_ : σ ∈ range 2) => sum_le_sum fun τ (_ : τ ∈ range 2) => lift_pairs (I := range (nn s*nn s)) (M := yfull s) (f := fun a => ph s (a/nn s)) (g := fun a => ph s (a%nn s)) (w := fun y => wrad s ‖y 0-y 1‖) σ τ hP hψ (by unfold wrad; fun_prop) (fun _ _ => ⟨ph_r .., ph_r ..⟩) fun u hu _ => pair_ineq A B L hs hu
  --> H2 : ∑ i ∈ range 2, ∑ i_1 ∈ range 2, ∑ a ∈ range (nn s * nn s), ∑ b ∈ range (nn s * nn s), yfull s a b * spinRdm₂ 7 ψ i i_1 (ph s (a / nn s)) (ph s (a % nn s)) (ph s (b / nn s)) (ph s (b % nn s)) ≤ ∑ i ∈ range 2, ∑ i_1 ∈ range 2, ∑ i with spin 7 i = i, ∑ j with spin 7 j = i_1 ∧ j ≠ i, ∫ (x : Config 14), wrad s ‖![x i, x j] 0 - ![x i, x j] 1‖ * ψ x ^ 2
  rw [← sum_pairs_by_spin] at H2
  --> H2 : … ≤ ∑ i, ∑ j < i, ((∫ (x : Config 14), …) + ∫ (x : Config 14), wrad s ‖![x j, x i] 0 - ![x j, x i] 1‖ * ψ x ^ 2)
  have H2' : (s4 (nn s) fun p q r u => yy4 s p q r u * Gam (Fock.embed 7 ψ) (ph s) p q r u) ≤ 2 * ∑ i, ∑ j ∈ Iio i, ∫ x, wrad s ‖x i-x j‖ * ψ x^2 := by
    refine le_of_eq_of_le ?_ (H2.trans_eq ?_)
    --> ⊢ … = ∑ i ∈ range 2, ∑ i_1 ∈ range 2, ∑ a ∈ range (nn s * nn s), ∑ b ∈ range (nn s * nn s), yfull s a b * spinRdm₂ 7 ψ i i_1 (ph s (a / nn s)) (ph s (a % nn s)) (ph s (b / nn s)) (ph s (b % nn s))
    · rw [s4_sw (nn s) (yy4 s) (yys s) (Gam (Fock.embed 7 ψ) (ph s)) (Gam_sw _ _) (fun _ _ _ _ => rfl), ← s4flat]; /-> ⊢ ∑ x ∈ range (nn s * nn s), ∑ y ∈ range (nn s * nn s), yys s (x / nn s) (x % nn s) (y / nn s) (y % nn s) * Gam (Fock.embed 7 ψ) (ph s) (x / nn s) (x % nn s) (y / nn s) (y % nn s) = … -/ simp only [Gam, Fock.inner_destroy₂ _ _ hP hr (ph_r ..) (ph_r ..) (ph_r ..) (ph_r ..), sum_range_succ _ 1, sum_range_one, ← sum_add_distrib, yfull, mul_add]
    --> ⊢ ∑ i, ∑ j < i, ((∫ (x : Config 14), wrad s ‖![x i, x j] 0 - ![x i, x j] 1‖ * ψ x ^ 2) + ∫ (x : Config 14), wrad s ‖![x j, x i] 0 - ![x j, x i] 1‖ * ψ x ^ 2) = …
    · simp only [mul_sum]; refine sum_congr rfl fun i _ => sum_congr rfl fun j _ => ?_
      --> i : Fin 14;  x✝¹ : i ∈ univ;  j : Fin 14;  x✝ : j ∈ Iio i
      --> ⊢ (∫ (x : Config 14), wrad s ‖![x i, x j] 0 - ![x i, x j] 1‖ * ψ x ^ 2) + ∫ (x : Config 14), wrad s ‖![x j, x i] 0 - ![x j, x i] 1‖ * ψ x ^ 2 = 2 * ∫ (x : Fin 14 → Space), wrad s ‖x i - x j‖ * ψ x ^ 2
      simp [two_mul, norm_sub_rev]
  have H3 := (sos0 (Ψ := Fock.embed 7 ψ) (by rw [Fock.inner_embed hP hr hr]; simpa only [sq] using n1) (ph_r s) (ph_on A B (by omega)) (zpsd L hs 0 (by omega)) (zpsd L hs 1 (by omega)) (zpsd L hs 2 (by omega)) (gref s)).trans_eq (sos1 (nn s) (zz s 1) (zz s 2) (zz s 3) _ _ _)
  have iz (a b : ℝ) : (if a = 0 then 0 else a*b) = a*b := by split_ifs <;> simp [*]
  have H3' : 0 ≤ (s4 (nn s) fun p q r u => yy4 s p q r u * Gam (Fock.embed 7 ψ) (ph s) p q r u)/2 + ∑ p ∈ range (nn s), ∑ q ∈ range (nn s), lam s p q * gam (Fock.embed 7 ψ) (ph s) p q + zconst s := by
    refine H3.trans_eq (congrArg₂ _ (congrArg₂ _ ?_ ?_) ?_)
    --> ⊢ (s4 (nn s) fun p q r s_1 => (zz s 1 p r s_1 q - zz s 2 p r s_1 q - 2 * zz s 2 p s_1 r q + zz s 3 p q r s_1) * Gam (Fock.embed 7 ψ) (ph s) p q r s_1) = …
    · simp only [s4, yy4, mul_assoc, ← mul_sum]; ring
    --> ⊢ ∑ p ∈ range (nn s), ∑ q ∈ range (nn s), (∑ r ∈ range (nn s), (zz s 1 p r q r + 3 * zz s 2 p r q r - 2 * zz s 3 r p r q - 2 * zz s 3 p r q r + zz s 3 r p q r + zz s 3 p r r q) - ∑ r ∈ range (nn s), ∑ s_1 ∈ range (nn s), gref s r s_1 * (zz s 1 p q r s_1 + zz s 1 r s_1 p q)) * gam (Fock.embed 7 ψ) (ph s) p q = …
    · simp only [lam, zg, iz, mul_add, sum_add_distrib, sub_sub]
    --> ⊢ ∑ p ∈ range (nn s), ∑ q ∈ range (nn s), (4 * zz s 3 p q p q - 2 * zz s 3 p q q p + gref s p q * ∑ r ∈ range (nn s), ∑ s_1 ∈ range (nn s), gref s r s_1 * zz s 1 p q r s_1) = zconst s
    · simp only [zconst, zg, iz]
  have ww (i j : Fin 14) : Integrable fun x : Config 14 => wrad s ‖x i-x j‖ * ψ x^2 := by unfold wrad; /-> ⊢ Integrable (fun x => (1 / ‖x i - x j‖ - softCoulomb (wmu s) ‖x i - x j‖ + csh s) * ψ x ^ 2) volume -/ fun_prop
  have H4 : ∫ x, (oconst s * ψ x^2 + ∑ i, vtrue s (x i) * ψ x^2 + ∑ i, ∑ j ∈ Iio i, wrad s ‖x i-x j‖ * ψ x^2) ≤ ∫ x, (molecule 14 7 (nuc s)).potential x * ψ x^2 := by
    refine integral_mono (by unfold wrad; fun_prop) (by fun_prop) fun x => ?_
    --> x : Fin 14 → Space
    --> ⊢ oconst s * ψ x ^ 2 + ∑ i, vtrue s (x i) * ψ x ^ 2 + ∑ i, ∑ j < i, wrad s ‖x i - x j‖ * ψ x ^ 2 ≤ (molecule 14 7 (nuc s)).potential x * ψ x ^ 2
    simp only [← sum_mul, ← add_mul]; refine mul_le_mul_of_nonneg_right ?_ (sq_nonneg _)
    --> ⊢ oconst s + ∑ i, vtrue s (x i) + ∑ i, ∑ i_1 < i, wrad s ‖x i - x i_1‖ ≤ (molecule 14 7 (nuc s)).potential x
    have := onsager_clouds x (w := fun _ => wid s) (fun _ => w0) (range 3 ×ˢ range 2) (fun a => clq s a.1 a.2) (fun a => ax (nuz s a.1)) (v := fun a => clw s a.1 a.2) fun a ha => by
      --> a : ℕ × ℕ;  ha : a ∈ range 3 ×ˢ range 2  ⊢ 0 < clw s a.1 a.2
      simp only [mem_product, mem_range] at ha; /-> ha : a.1 < 3 ∧ a.2 < 2 -/ exact (h _ ha.1).2.1 _ ha.2
    --> this : ∑ i, (∑ a ∈ range 3 ×ˢ range 2, clq s a.1 a.2 * softCoulomb (1 / √(wid s + clw s a.1 a.2)) ‖x i - ax (nuz s a.1)‖ - 1 / √(2 * π * wid s)) - (∑ a ∈ range 3 ×ˢ range 2, ∑ b ∈ range 3 ×ˢ range 2, clq s a.1 a.2 * softCoulomb (1 / √(clw s a.1 a.2 + clw s b.1 b.2)) ‖ax (nuz s a.1) - ax (nuz s b.1)‖ * clq s b.1 b.2) / 2 ≤ ∑ i, ∑ j < i, softCoulomb (1 / √(wid s + wid s)) ‖x i - x j‖
    have c : ∑ i : Fin 14, ∑ j ∈ Iio i, csh s = 91 * csh s := by simp [Fin.sum_univ_succ]; ring
    simp only [mol_pot, oconst, softc, ← softCoulomb_eq_boys, wrad, vtrue, clm, wmu, sum_add_distrib, sum_sub_distrib, c, neg_div, sum_neg_distrib]
    simp only [sum_product, axd, sum_sub_distrib, sum_const, card_univ, Fintype.card_fin, nsmul_eq_mul, Nat.cast_ofNat] at this
    --> this : ∑ x_1, ∑ x_2 ∈ range 3, ∑ x_3 ∈ range 2, clq s x_2 x_3 * softCoulomb (1 / √(wid s + clw s x_2 x_3)) ‖x x_1 - ax (nuz s x_2)‖ - 14 * (1 / √(2 * π * wid s)) - (∑ x ∈ range 3, ∑ x_1 ∈ range 2, ∑ x_2 ∈ range 3, ∑ x_3 ∈ range 2, clq s x x_1 * softCoulomb (1 / √(clw s x x_1 + clw s x_2 x_3)) |nuz s x - nuz s x_2| * clq s x_2 x_3) / 2 ≤ …
    --> ⊢ (long)
    linarith
  rw [integral_add (by fun_prop) (by unfold wrad; fun_prop), integral_add (by fun_prop) (by fun_prop), integral_const_mul, n1, integral_finsetSum _ (by intros; fun_prop), integral_finsetSum _ fun i _ => integrable_finsetSum _ fun j _ => ww i j] at H4
  --> H4 : (oconst s * 1 + ∑ i, ∫ (a : Fin 14 → Space), vtrue s (a i) * ψ a ^ 2) + ∑ i, ∫ (a : Config 14), ∑ i_1 < i, wrad s ‖a i - a i_1‖ * ψ a ^ 2 ≤ …
  simp only [fun i => integral_finsetSum (Iio i) fun j _ => ww i j] at H4
  --> H4 : … + ∑ x, ∑ i < x, ∫ (a : Config 14), wrad s ‖a x - a i‖ * ψ a ^ 2 ≤ …
  rw [energy_eq (Weight.molecule ..) hψ.trial, elow]
  --> ⊢ oconst s - zconst s + 14 * (∑ c ∈ range 3, vB s c - kap s * dtot s) - kap s * ∑ t ∈ range 9, ∑ j ∈ range (nfl s (mt t)), 2 * fnorm s (mt t) j ≤ ∑ i, (∫ (x : Config 14), gradSqOf i ψ x) / (2 * (molecule 14 7 (nuc s)).mass i) + ∫ (x : Fin 14 → Space), (molecule 14 7 (nuc s)).potential x * ψ x ^ 2
  simp only [show ∀ i, (molecule 14 7 (nuc s)).mass i = 1 from fun _ => rfl, mul_one]
  --> ⊢ … ≤ ∑ x, (∫ (x_1 : Config 14), gradSqOf x ψ x_1) / 2 + …
  simp only [show ∀ (i : Fin 14) x, (Slice.one i).get x = x i from fun _ _ => rfl] at H1
  --> H1 : … ≤ (… + ∑ x, ∫ (x_1 : Config 14), vtrue s (x_1 x) * ψ x_1 ^ 2) - … + …
  linarith [mul_le_mul_of_nonneg_left e2 k0]
end
end W
end
end

-- Module Cid
section
noncomputable section
namespace W.Cid
open Finset
variable {M O V : Type} [AddCommGroup M] [Module ℝ M] [Fintype O] [Fintype V] [DecidableEq O] [DecidableEq V]
def one (C : V → Module.End ℝ M) (X : V → M) := ∑ a, C a (X a)
lemma one0 (C : V → Module.End ℝ M) : one C (fun _ => 0) = 0 := by simp [one]
lemma onen (C : V → Module.End ℝ M) (X : V → M) : one C (fun a => -X a) = -one C X := by simp [one]
lemma one_a {A C : V → Module.End ℝ M} (h : ∀ a b u, A a (C b u) = (if a = b then u else 0) - C b (A a u)) (a X) : A a (one C X) = X a - one C fun b => A a (X b) := by simp [one, h]
lemma one_x {D : Module.End ℝ M} {C : V → Module.End ℝ M} (h : ∀ b u, D (C b u) = -C b (D u)) (X) : D (one C X) = -one C fun b => D (X b) := by simp [one, h]
def st (C : V → Module.End ℝ M) (F : O → Module.End ℝ M) (Φ : M) (t : O → O → V → V → ℝ) := Φ + (1/2:ℝ) • one C fun a => one C fun b => (1/2:ℝ) • one F fun i => one F fun j => t i j a b • Φ
structure Res (B : M →ₗ[ℝ] M →ₗ[ℝ] ℝ) (A : V → Module.End ℝ M) (D F : O → Module.End ℝ M) (Ψ : M) (t : O → O → V → V → ℝ) : Prop where
  n : B Ψ Ψ = 1 + ∑ a, ∑ b, ∑ i, ∑ j, t i j a b * t i j a b / 4
  vv a b : B (A a Ψ) (A b Ψ) = ∑ c, ∑ i, ∑ j, t i j a c * t i j b c / 2
  hh i j : B (D i Ψ) (D j Ψ) = ∑ a, ∑ b, ∑ k, t i k a b * t j k a b / 2
  oo i j : B (F i Ψ) (F j Ψ) = (if i = j then B Ψ Ψ else 0) - B (D j Ψ) (D i Ψ)
  ov i a : B (F i Ψ) (A a Ψ) = 0
  vvvv a b c d : B (A b (A a Ψ)) (A d (A c Ψ)) = ∑ i, ∑ j, t i j a b * t i j c d / 2
  ovvv i b c d : B (A b (F i Ψ)) (A d (A c Ψ)) = 0
  ooov i j k a : B (F j (F i Ψ)) (A a (F k Ψ)) = 0
  oovv i j a b : B (F j (F i Ψ)) (A b (A a Ψ)) = -t i j a b
  ovov i a j b : B (A a (F i Ψ)) (A b (F j Ψ)) = (if i = j then B (A a Ψ) (A b Ψ) else 0) - ∑ c, ∑ k, t j k a c * t i k b c
  oooo i j k l : B (F j (F i Ψ)) (F l (F k Ψ)) = (if j = l then B (F i Ψ) (F k Ψ) else 0) - (if j = k then B (F i Ψ) (F l Ψ) else 0) + (if i = l then B (D k Ψ) (D j Ψ) else 0) - (if i = k then B (D l Ψ) (D j Ψ) else 0) + ∑ a, ∑ b, t l k a b * t j i a b / 2
lemma res (B : M →ₗ[ℝ] M →ₗ[ℝ] ℝ) (A C : V → Module.End ℝ M) (D F : O → Module.End ℝ M) (Φ : M) (t : O → O → V → V → ℝ)
    (sy : ∀ u v, B u v = B v u) (n1 : B Φ Φ = 1) (A0 : ∀ a, A a Φ = 0) (D0 : ∀ a, D a Φ = 0)
    (Cl : ∀ a u v, B (C a u) v = B u (A a v)) (Fl : ∀ a u v, B (F a u) v = B u (D a v))
    (AC : ∀ a b u, A a (C b u) = (if a = b then u else 0) - C b (A a u)) (DF : ∀ a b u, D a (F b u) = (if a = b then u else 0) - F b (D a u))
    (AF : ∀ a b u, A a (F b u) = -F b (A a u)) (DC : ∀ a b u, D a (C b u) = -C b (D a u))
    (t1 : ∀ i j a b, t j i a b = -t i j a b) (t2 : ∀ i j a b, t i j b a = -t i j a b) : Res B A D F (st C F Φ t) t := by
  obtain ⟨Z, hZ⟩ : ∃ Z : O → V → V → M, ∀ i a b, Z i a b = one F fun j => t i j a b • Φ := ⟨_, fun _ _ _ => rfl⟩
  obtain ⟨Y, hY⟩ : ∃ Y : V → V → M, ∀ a b, Y a b = (1/2:ℝ) • one F fun i => Z i a b := ⟨_, fun _ _ => rfl⟩
  have hΨ : st C F Φ t = Φ + (1/2:ℝ) • one C fun a => one C fun b => Y a b := by simp only [st, hY, hZ]
  generalize st C F Φ t = Ψ at *
  --> Ψ : M;  hΨ : Ψ = Φ + (1 / 2) • one C fun a => one C fun b => Y a b  ⊢ Res B A D F Ψ t
  have r1 := one_a AC; have r2 := one_a DF; have r3 (a) := one_x (AF a); have r4 (a) := one_x (DC a)
  --> r1 : ∀ (a : V) (X : V → M), (A a) (one C X) = X a - one C fun b => (A a) (X b)
  --> r2 : ∀ (a : O) (X : O → M), (D a) (one F X) = X a - one F fun b => (D a) (X b)
  --> r3 : ∀ (a : V) (X : O → M), (A a) (one F X) = -one F fun b => (A a) (X b)
  --> r4 : ∀ (a : O) (X : V → M), (D a) (one C X) = -one C fun b => (D a) (X b)
  have Fr (a u v) : B u (F a v) = B (D a u) v := by rw [sy, Fl, sy]
  have l1 (X v) : B (one C X) v = ∑ a, B (X a) (A a v) := by simp [one, Cl]
  have l2 (X v) : B (one F X) v = ∑ a, B (X a) (D a v) := by simp [one, Fl]
  have AZ (c i a b) : A c (Z i a b) = 0 := by simp [hZ, r3, A0, one0]
  have AY (c a b) : A c (Y a b) = 0 := by simp [hY, r3, AZ, one0]
  have DZ (j i a b) : D j (Z i a b) = t i j a b • Φ := by simp [hZ, r2, D0, one0]
  have DY (i a b) : D i (Y a b) = Z i a b := by
    simp only [hY, map_smul, r2, DZ, t1 i, neg_smul, onen, ← hZ]; /-> ⊢ (1 / 2) • (Z i a b - -Z i a b) = Z i a b -/ module
  have Ys (a b) : Y b a = -Y a b := by simp only [hY, hZ, t2 _ _ a b, neg_smul, onen, smul_neg]
  have AP (a) : A a Ψ = one C fun b => Y a b := by
    simp only [hΨ, map_add, map_smul, A0, r1, AY, one0, sub_zero, Ys a, onen]; /-> ⊢ 0 + (1 / 2) • ((one C fun b => Y a b) - -one C (Y a)) = one C fun b => Y a b -/ module
  have DP (i) : D i Ψ = (1/2:ℝ) • one C fun a => one C fun b => Z i a b := by simp [hΨ, D0, r4, onen, DY]
  have Zs (i a b) : Z i b a = -Z i a b := by rw [← DY, Ys, map_neg, DY]
  have ADP (a i) : A a (D i Ψ) = one C fun b => Z i a b := by
    simp only [DP, map_smul, r1, AZ, one0, sub_zero, Zs i a, onen]; /-> ⊢ (1 / 2) • ((one C fun b => Z i a b) - -one C (Z i a)) = one C fun b => Z i a b -/ module
  have DDP (i j) : D j (D i Ψ) = (1/2:ℝ) • one C fun a => one C fun b => t i j a b • Φ := by simp [DP, r4, onen, DZ]
  have ADD (a b i j) : A b (A a (D j (D i Ψ))) = t i j a b • Φ := by
    simp only [DDP, map_smul, map_sub, r1, A0, smul_zero, one0, sub_zero, t2 i j a b]; /-> ⊢ (1 / 2) • (t i j a b • Φ - -t i j a b • Φ) = t i j a b • Φ -/ module
  have ZZ (i a b j c d) : B (Z i a b) (Z j c d) = ∑ k, t i k a b * t j k c d := by rw [hZ i]; /-> ⊢ (B (one F fun j => t i j a b • Φ)) (Z j c d) = ∑ k, t i k a b * t j k c d -/ simp [l2, DZ, n1, mul_comm]
  have YY (a b c d) : B (Y a b) (Y c d) = ∑ i, ∑ j, t i j a b * t i j c d / 2 := by rw [hY a]; /-> ⊢ (B ((1 / 2) • one F fun i => Z i a b)) (Y c d) = ∑ i, ∑ j, t i j a b * t i j c d / 2 -/ simp [l2, DY, ZZ, mul_sum, div_eq_inv_mul]
  have P0 : B Ψ Φ = 1 := by simp [hΨ, l1, A0, n1]
  have Pl (v) : B Ψ v = B Φ v + 1/2 * ∑ a, ∑ b, B (Y a b) (A b (A a v)) := by simp [hΨ, l1]
  have O0 (X) : B Φ (one C X) = 0 := by rw [sy]; /-> ⊢ (B (one C X)) Φ = 0 -/ simp [l1, A0]
  constructor
  --> ⊢ (B Ψ) Ψ = 1 + ∑ a, ∑ b, ∑ i, ∑ j, t i j a b * t i j a b / 4
  · rw [Pl, sy Φ, P0]; simp only [AP, r1, AY, one0, sub_zero, YY, mul_sum]; congr! 5; /-> x✝³ : V;  a✝³ : x✝³ ∈ univ;  x✝² : V;  a✝² : x✝² ∈ univ;  x✝¹ : O;  a✝¹ : x✝¹ ∈ univ;  x✝ : O;  a✝ : x✝ ∈ univ  ⊢ 1 / 2 * (t x✝¹ x✝ x✝³ x✝² * t x✝¹ x✝ x✝³ x✝² / 2) = t x✝¹ x✝ x✝³ x✝² * t x✝¹ x✝ x✝³ x✝² / 4 -/ ring
  --> ⊢ ∀ (a b : V), (B ((A a) Ψ)) ((A b) Ψ) = ∑ c, ∑ i, ∑ j, t i j a c * t i j b c / 2
  · simp [AP, l1, r1, AY, one0, YY]
  --> ⊢ ∀ (i j : O), (B ((D i) Ψ)) ((D j) Ψ) = ∑ a, ∑ b, ∑ k, t i k a b * t j k a b / 2
  · intro i j; rw [DP i]; /-> i j : O  ⊢ (B ((1 / 2) • one C fun a => one C fun b => Z i a b)) ((D j) Ψ) = ∑ a, ∑ b, ∑ k, t i k a b * t j k a b / 2 -/ simp [l1, ADP, r1, AZ, one0, ZZ, mul_sum, div_eq_inv_mul]
  --> ⊢ ∀ (i j : O), (B ((F i) Ψ)) ((F j) Ψ) = (if i = j then (B Ψ) Ψ else 0) - (B ((D j) Ψ)) ((D i) Ψ)
  · intro i j; rw [Fl, DF]; /-> i j : O  ⊢ (B Ψ) ((if i = j then Ψ else 0) - (F j) ((D i) Ψ)) = (if i = j then (B Ψ) Ψ else 0) - (B ((D j) Ψ)) ((D i) Ψ) -/ split_ifs <;> simp [Fr]
  --> ⊢ ∀ (i : O) (a : V), (B ((F i) Ψ)) ((A a) Ψ) = 0
  · intro i a; rw [Fl, Pl]; /-> i : O;  a : V  ⊢ (B Φ) ((D i) ((A a) Ψ)) + 1 / 2 * ∑ a_1, ∑ b, (B (Y a_1 b)) ((A b) ((A a_1) ((D i) ((A a) Ψ)))) = 0 -/ simp [AP, r4, DY, O0, r1, AZ, one0]
  --> ⊢ ∀ (a b c d : V), (B ((A b) ((A a) Ψ))) ((A d) ((A c) Ψ)) = ∑ i, ∑ j, t i j a b * t i j c d / 2
  · simp [AP, r1, AY, one0, YY]
  --> ⊢ ∀ (i : O) (b c d : V), (B ((A b) ((F i) Ψ))) ((A d) ((A c) Ψ)) = 0
  · simp [AF, Fl, AP, r1, AY, one0, DY, l1, AZ]
  --> ⊢ ∀ (i j k : O) (a : V), (B ((F j) ((F i) Ψ))) ((A a) ((F k) Ψ)) = 0
  · intro i j k a; rw [sy, AF, map_neg, LinearMap.neg_apply, Fl, AP, l1]
    --> i j k : O;  a : V  ⊢ -∑ a_1, (B (Y a a_1)) ((A a_1) ((D k) ((F j) ((F i) Ψ)))) = 0
    have z (b i) : B (Y a b) (F i (A b Ψ)) = 0 := by rw [Fr, sy]; /-> ⊢ (B ((A b) Ψ)) ((D i) (Y a b)) = 0 -/ simp [AP, l1, DY, AZ]
    simp only [DF]; /-> ⊢ -∑ x, (B (Y a x)) ((A x) ((if k = j then (F i) Ψ else 0) - (F j) ((if k = i then Ψ else 0) - (F i) ((D k) Ψ)))) = 0 -/ split_ifs <;> simp [AF, z] <;> simp [Fr, ADP, DY, DZ, O0]
  --> ⊢ ∀ (i j : O) (a b : V), (B ((F j) ((F i) Ψ))) ((A b) ((A a) Ψ)) = -t i j a b
  · intro i j a b; /-> i j : O;  a b : V -/ simp [Fl, AP, r1, AY, one0, DY, DZ, P0, t1 i j]
  --> ⊢ ∀ (i : O) (a : V) (j : O) (b : V), (B ((A a) ((F i) Ψ))) ((A b) ((F j) Ψ)) = (if i = j then (B ((A a) Ψ)) ((A b) Ψ) else 0) - ∑ c, ∑ k, t j k a c * t i k b c
  · intro i a j b; simp only [AF, map_neg, LinearMap.neg_apply, neg_neg]; rw [Fl, DF, map_sub, Fr]
    --> i : O;  a : V;  j : O;  b : V
    --> ⊢ (B ((A a) Ψ)) (if i = j then (A b) Ψ else 0) - (B ((D j) ((A a) Ψ))) ((D i) ((A b) Ψ)) = …
    congr 1
    --> ⊢ (B ((A a) Ψ)) (if i = j then (A b) Ψ else 0) = if i = j then (B ((A a) Ψ)) ((A b) Ψ) else 0
    · split_ifs <;> simp
    --> ⊢ (B ((D j) ((A a) Ψ))) ((D i) ((A b) Ψ)) = ∑ c, ∑ k, t j k a c * t i k b c
    · simp [AP, r4, DY, l1, r1, AZ, one0, ZZ]
  --> ⊢ ∀ (i j k l : O), (B ((F j) ((F i) Ψ))) ((F l) ((F k) Ψ)) = ((((if j = l then (B ((F i) Ψ)) ((F k) Ψ) else 0) - if j = k then (B ((F i) Ψ)) ((F l) Ψ) else 0) + if i = l then (B ((D k) Ψ)) ((D j) Ψ) else 0) - if i = k then (B ((D l) Ψ)) ((D j) Ψ) else 0) + ∑ a, ∑ b, t l k a b * t j i a b / 2
  · intro i j k l
    --> i j k l : O
    have z : ∑ a, ∑ b, t l k a b * t j i a b / 2 = B (D k (D l Ψ)) (D i (D j Ψ)) := by
      rw [DDP l]; simp only [map_smul, LinearMap.smul_apply, l1, ADD, n1, smul_eq_mul, mul_sum]; congr! 2; /-> x✝¹ : V;  a✝¹ : x✝¹ ∈ univ;  x✝ : V;  a✝ : x✝ ∈ univ  ⊢ t l k x✝¹ x✝ * t j i x✝¹ x✝ / 2 = 1 / 2 * (t j i x✝¹ x✝ * (t l k x✝¹ x✝ * 1)) -/ ring
    have y : B (F i Ψ) (F l (F k (D j Ψ))) = (if i = l then B (D k Ψ) (D j Ψ) else 0) - (if i = k then B (D l Ψ) (D j Ψ) else 0) + B (D k (D l Ψ)) (D i (D j Ψ)) := by
      rw [Fl]; simp only [DF]; /-> ⊢ (B Ψ) ((if i = l then (F k) ((D j) Ψ) else 0) - (F l) ((if i = k then (D j) Ψ else 0) - (F k) ((D i) ((D j) Ψ)))) = … -/ split_ifs <;> simp [Fr] <;> ring
    rw [z, Fl]; simp only [DF, map_sub, y, apply_ite (F l), apply_ite (B (F i Ψ)), map_zero]; /-> ⊢ … - ((if j = k then (B ((F i) Ψ)) ((F l) Ψ) else 0) - (((if i = l then (B ((D k) Ψ)) ((D j) Ψ) else 0) - …) + (B ((D k) ((D l) Ψ))) ((D i) ((D j) Ψ)))) = ((((if j = l then (B ((F i) Ψ)) ((F k) Ψ) else 0) - if j = k then (B ((F i) Ψ)) ((F l) Ψ) else 0) + if i = l then (B ((D k) Ψ)) ((D j) Ψ) else 0) - if i = k then (B ((D l) Ψ)) ((D j) Ψ) else 0) + (B ((D k) ((D l) Ψ))) ((D i) ((D j) Ψ)) -/ ring

open QM QM.CI
def so (p : ℕ) (σ : Fin 2) := 2*p+σ.val
def ts (t : ℕ → ℕ → ℕ → ℕ → ℝ) {v} (i j : Fin 7 × Fin 2) (a b : Fin v × Fin 2) : ℝ :=
  (if i.2 = a.2 ∧ j.2 = b.2 then t i.1 j.1 a.1 b.1 else 0) - (if i.2 = b.2 ∧ j.2 = a.2 then t i.1 j.1 b.1 a.1 else 0)
def vec (v : ℕ) (t : ℕ → ℕ → ℕ → ℕ → ℝ) : CI.Vec := st (fun a : Fin v × Fin 2 => cre (so (7+a.1) a.2)) (fun i : Fin 7 × Fin 2 => ann (so i.1 i.2)) (basis (range 14)) (ts t)
lemma vec_res (v) {t : ℕ → ℕ → ℕ → ℕ → ℝ} (h : ∀ i j a b, t j i a b = t i j b a) : Res (dot (2*(7+v))) (fun a : Fin v × Fin 2 => ann (so (7+a.1) a.2)) (fun i : Fin 7 × Fin 2 => cre (so i.1 i.2)) (fun i => ann (so i.1 i.2)) (vec v t) (ts t) := by
  apply res
  --> ⊢ ∀ (u v_1 : Vec), ((dot (2 * (7 + v))) u) v_1 = ((dot (2 * (7 + v))) v_1) u
  · exact dot_comm
  --> ⊢ ((dot (2 * (7 + v))) (basis (range 14))) (basis (range 14)) = 1
  · rw [dot_basis (range_mono (by omega))]; /-> ⊢ basis (range 14) (range 14) = 1 -/ simp [basis]
  --> ⊢ ∀ (a : Fin v × Fin 2), (ann (so (7 + ↑a.1) a.2)) (basis (range 14)) = 0
  · intro a; rw [ann_basis, if_neg]; simp [so]; /-> a : Fin v × Fin 2  ⊢ 14 ≤ 2 * (7 + ↑a.1) + ↑a.2 -/ omega
  --> ⊢ ∀ (a : Fin 7 × Fin 2), (cre (so (↑a.1) a.2)) (basis (range 14)) = 0
  · intro a; rw [cre_basis, if_pos]; simp [so]; /-> a : Fin 7 × Fin 2  ⊢ 2 * ↑a.1 + ↑a.2 < 14 -/ omega
  --> ⊢ ∀ (a : Fin v × Fin 2) (u v_1 : Vec), ((dot (2 * (7 + v))) ((cre (so (7 + ↑a.1) a.2)) u)) v_1 = ((dot (2 * (7 + v))) u) ((ann (so (7 + ↑a.1) a.2)) v_1)
  · intro a; /-> a : Fin v × Fin 2  ⊢ ∀ (u v_1 : Vec), … -/ exact dot_cre (by unfold so; /-> ⊢ 2 * (7 + ↑a.1) + ↑a.2 < 2 * (7 + v) -/ omega)
  --> ⊢ ∀ (a : Fin 7 × Fin 2) (u v_1 : Vec), ((dot (2 * (7 + v))) ((ann (so (↑a.1) a.2)) u)) v_1 = ((dot (2 * (7 + v))) u) ((cre (so (↑a.1) a.2)) v_1)
  · intro a u w; /-> a : Fin 7 × Fin 2;  u w : Vec  ⊢ ((dot (2 * (7 + v))) ((ann (so (↑a.1) a.2)) u)) w = ((dot (2 * (7 + v))) u) ((cre (so (↑a.1) a.2)) w) -/ rw [dot_comm, ← dot_cre (by unfold so; omega), dot_comm]
  --> ⊢ ∀ (a b : Fin v × Fin 2) (u : Vec), (ann (so (7 + ↑a.1) a.2)) ((cre (so (7 + ↑b.1) b.2)) u) = (if a = b then u else 0) - (cre (so (7 + ↑b.1) b.2)) ((ann (so (7 + ↑a.1) a.2)) u)
  · intro a b u; rw [ann_cre]; congr 2; simp [so, Prod.ext_iff]; /-> a b : Fin v × Fin 2;  u : Vec  ⊢ 2 * (7 + ↑a.1) + ↑a.2 = 2 * (7 + ↑b.1) + ↑b.2 ↔ a.1 = b.1 ∧ a.2 = b.2 -/ omega
  --> ⊢ ∀ (a b : Fin 7 × Fin 2) (u : Vec), (cre (so (↑a.1) a.2)) ((ann (so (↑b.1) b.2)) u) = (if a = b then u else 0) - (ann (so (↑b.1) b.2)) ((cre (so (↑a.1) a.2)) u)
  · intro a b u; rw [ann_cre, if_congr (show so b.1 b.2 = so a.1 a.2 ↔ a = b by simp [so, Prod.ext_iff]; omega) rfl rfl]; /-> a b : Fin 7 × Fin 2;  u : Vec  ⊢ … = (if a = b then u else 0) - ((if a = b then u else 0) - (cre (so (↑a.1) a.2)) ((ann (so (↑b.1) b.2)) u)) -/ simp
  --> ⊢ ∀ (a : Fin v × Fin 2) (b : Fin 7 × Fin 2) (u : Vec), (ann (so (7 + ↑a.1) a.2)) ((ann (so (↑b.1) b.2)) u) = -(ann (so (↑b.1) b.2)) ((ann (so (7 + ↑a.1) a.2)) u)
  · intros; /-> a✝ : Fin v × Fin 2;  b✝ : Fin 7 × Fin 2;  u✝ : Vec  ⊢ (ann (so (7 + ↑a✝.1) a✝.2)) ((ann (so (↑b✝.1) b✝.2)) u✝) = -(ann (so (↑b✝.1) b✝.2)) ((ann (so (7 + ↑a✝.1) a✝.2)) u✝) -/ exact ann_ann ..
  --> ⊢ ∀ (a : Fin 7 × Fin 2) (b : Fin v × Fin 2) (u : Vec), (cre (so (↑a.1) a.2)) ((cre (so (7 + ↑b.1) b.2)) u) = -(cre (so (7 + ↑b.1) b.2)) ((cre (so (↑a.1) a.2)) u)
  · intros; /-> a✝ : Fin 7 × Fin 2;  b✝ : Fin v × Fin 2;  u✝ : Vec  ⊢ (cre (so (↑a✝.1) a✝.2)) ((cre (so (7 + ↑b✝.1) b✝.2)) u✝) = -(cre (so (7 + ↑b✝.1) b✝.2)) ((cre (so (↑a✝.1) a✝.2)) u✝) -/ exact cre_cre ..
  --> ⊢ ∀ (i j : Fin 7 × Fin 2) (a b : Fin v × Fin 2), ts t j i a b = -ts t i j a b
  · intro i j a b; simp only [ts, h i.1 j.1, and_comm]; /-> i j : Fin 7 × Fin 2;  a b : Fin v × Fin 2  ⊢ ((if i.2 = b.2 ∧ j.2 = a.2 then t ↑i.1 ↑j.1 ↑b.1 ↑a.1 else 0) - if i.2 = a.2 ∧ j.2 = b.2 then t ↑i.1 ↑j.1 ↑a.1 ↑b.1 else 0) = -((if i.2 = a.2 ∧ j.2 = b.2 then t ↑i.1 ↑j.1 ↑a.1 ↑b.1 else 0) - if i.2 = b.2 ∧ j.2 = a.2 then t ↑i.1 ↑j.1 ↑b.1 ↑a.1 else 0) -/ ring
  --> ⊢ ∀ (i j : Fin 7 × Fin 2) (a b : Fin v × Fin 2), ts t i j b a = -ts t i j a b
  · intros; /-> i✝ j✝ : Fin 7 × Fin 2;  a✝ b✝ : Fin v × Fin 2  ⊢ ts t i✝ j✝ b✝ a✝ = -ts t i✝ j✝ a✝ b✝ -/ simp [ts]
lemma vec_mem (v t) : vec v t ∈ sector (2*(7+v)) (· % 2) 7 7 := by
  have b : basis (range 14) ∈ sector (2*(7+v)) (· % 2) 7 7 := basis_mem ⟨range_mono (by omega), by decide⟩
  have k (a c : Fin v × Fin 2) (i j : Fin 7 × Fin 2) (h : i.2 = a.2 ∧ j.2 = c.2) : cre (so (7+a.1) a.2) (cre (so (7+c.1) c.2) (ann (so i.1 i.2) (ann (so j.1 j.2) (basis (range 14))))) ∈ sector (2*(7+v)) (· % 2) 7 7 := by
    have := excite_mem (p := so (7+a.1) a.2) (q := so i.1 i.2) (excite_mem (p := so (7+c.1) c.2) (q := so j.1 j.2) b (by unfold so; omega) (by simp only [so]; omega)) (by unfold so; omega) (by simp only [so]; /-> ⊢ (2 * (7 + ↑a.1) + ↑a.2) % 2 = (2 * ↑i.1 + ↑i.2) % 2 -/ omega)
    --> this : (cre (so (7 + ↑a.1) a.2)) ((ann (so (↑i.1) i.2)) ((cre (so (7 + ↑c.1) c.2)) ((ann (so (↑j.1) j.2)) (basis (range 14))))) ∈ sector (2 * (7 + v)) (fun x => x % 2) 7 7
    rwa [ann_cre, if_neg (by unfold so; omega), zero_sub, map_neg, neg_mem_iff] at this
  simp only [vec, st, one, map_sum, map_smul]
  --> ⊢ basis (range 14) + (1 / 2) • ∑ x, ∑ x_1, (1 / 2) • ∑ x_2, ∑ x_3, ts t x_2 x_3 x x_1 • (cre (so (7 + ↑x.1) x.2)) ((cre (so (7 + ↑x_1.1) x_1.2)) ((ann (so (↑x_2.1) x_2.2)) ((ann (so (↑x_3.1) x_3.2)) (basis (range 14))))) ∈ …
  refine add_mem b (Submodule.smul_mem _ _ (sum_mem fun a _ => sum_mem fun c _ => Submodule.smul_mem _ _ (sum_mem fun i _ => sum_mem fun j _ => ?_)))
  --> a : Fin v × Fin 2;  x✝³ : a ∈ univ;  c : Fin v × Fin 2;  x✝² : c ∈ univ;  i : Fin 7 × Fin 2
  --> x✝¹ : i ∈ univ;  j : Fin 7 × Fin 2;  x✝ : j ∈ univ
  --> ⊢ ts t i j a c • (cre (so (7 + ↑a.1) a.2)) ((cre (so (7 + ↑c.1) c.2)) ((ann (so (↑i.1) i.2)) ((ann (so (↑j.1) j.2)) (basis (range 14))))) ∈ …
  rw [ts, sub_smul]; apply sub_mem <;> split_ifs with h
  --> h : i.2 = a.2 ∧ j.2 = c.2  ⊢ t ↑i.1 ↑j.1 ↑a.1 ↑c.1 • … ∈ …
  · exact Submodule.smul_mem _ _ (k _ _ _ _ h)
  --> h : ¬(i.2 = a.2 ∧ j.2 = c.2)
  --> ⊢ 0 • (cre (so (7 + ↑a.1) a.2)) ((cre (so (7 + ↑c.1) c.2)) ((ann (so (↑i.1) i.2)) ((ann (so (↑j.1) j.2)) (basis (range 14))))) ∈ sector (2 * (7 + v)) (fun x => x % 2) 7 7
  · simp
  --> h : i.2 = c.2 ∧ j.2 = a.2  ⊢ t ↑i.1 ↑j.1 ↑c.1 ↑a.1 • … ∈ …
  · rw [cre_cre]; /-> ⊢ t ↑i.1 ↑j.1 ↑c.1 ↑a.1 • -(cre (so (7 + ↑c.1) c.2)) ((cre (so (7 + ↑a.1) a.2)) …) ∈ … -/ exact Submodule.smul_mem _ _ (neg_mem (k _ _ _ _ h))
  --> h : ¬(i.2 = c.2 ∧ j.2 = a.2)
  --> ⊢ 0 • (cre (so (7 + ↑a.1) a.2)) ((cre (so (7 + ↑c.1) c.2)) ((ann (so (↑i.1) i.2)) ((ann (so (↑j.1) j.2)) (basis (range 14))))) ∈ sector (2 * (7 + v)) (fun x => x % 2) 7 7
  · simp
def g1 (n) (u : CI.Vec) (p q) := ∑ σ, dot n (ann (so p σ) u) (ann (so q σ) u)
def g2 (n) (u : CI.Vec) (p q r s) := ∑ σ, ∑ τ, dot n (ann (so q τ) (ann (so p σ) u)) (ann (so s τ) (ann (so r σ) u))
lemma g1c (n u p q) : g1 n u p q = g1 n u q p := by simp only [g1, dot_comm]
lemma g2c (n u p q r s) : g2 n u p q r s = g2 n u r s p q := by simp only [g2, dot_comm]
lemma g2s (n u p q r s) : g2 n u p q r s = g2 n u q p s r := by
  unfold g2; rw [sum_comm]; refine sum_congr rfl fun _ _ => sum_congr rfl fun _ _ => ?_
  --> x✝³ : Fin 2;  x✝² : x✝³ ∈ univ;  x✝¹ : Fin 2;  x✝ : x✝¹ ∈ univ
  --> ⊢ ((dot n) ((ann (so q x✝³)) ((ann (so p x✝¹)) u))) ((ann (so s x✝³)) ((ann (so r x✝¹)) u)) = ((dot n) ((ann (so p x✝¹)) ((ann (so q x✝³)) u))) ((ann (so r x✝¹)) ((ann (so s x✝³)) u))
  rw [ann_ann, ann_ann (so s _)]; /-> ⊢ ((dot n) (-(ann (so p x✝¹)) ((ann (so q x✝³)) u))) (-(ann (so r x✝¹)) ((ann (so s x✝³)) u)) = … -/ simp
lemma sum_so (n) (f : ℕ → ℝ) : ∑ p ∈ range (2*n), f p = ∑ p ∈ range n, ∑ σ, f (so p σ) := by
  induction n with
  | zero => simp
  | succ n h => rw [Nat.mul_succ]; simp [sum_range_succ, h, so, add_assoc]
lemma elem (n c) (h : ℕ → ℕ → ℝ) (g : ℕ → ℕ → ℕ → ℕ → ℝ) (u) : element (2*n) (· % 2) c (fun p q => h (p/2) (q/2)) (fun p q r s => g (p/2) (q/2) (r/2) (s/2)) u u =
    c * dot (2*n) u u + ∑ p ∈ range n, ∑ q ∈ range n, h p q * g1 (2*n) u p q + (∑ p ∈ range n, ∑ q ∈ range n, ∑ r ∈ range n, ∑ s ∈ range n, g p q r s * g2 (2*n) u p r q s)/2 := by
  have a (p σ) : so p σ / 2 = p := by unfold so; /-> ⊢ (2 * p + ↑σ) / 2 = p -/ omega
  have b (p σ) : so p σ % 2 = σ := by unfold so; /-> ⊢ (2 * p + ↑σ) % 2 = ↑σ -/ omega
  simp only [element, sum_so, a, b, g1, g2, Fin.sum_univ_two, ← sum_add_distrib]
  simp [mul_add]
end W.Cid
end
end

-- Module Up
def Up.Facts : Prop :=
  (∀ «s» : ℕ, «s» < (2 : ℕ) → (((0 : ℝ) < (Numerics.«uy» «s»)) ∧ (((Numerics.«nn» («s» + (2 : ℕ))) = ((7 : ℕ) + (Numerics.«NV»))) ∧ ((∀ «i» : ℕ, «i» < (9000 : ℕ) → ((Numerics.«uB» «s») ≤ ((Numerics.«upE» «s» (Numerics.«pmesh» «i») (Numerics.«pmesh» («i» + (1 : ℕ))) (0 : ℕ)) + … (the rest restates the numerics in Lean)
section
noncomputable section
namespace W
open QM Finset Numerics Real Cid QM.CI
lemma tt_s (s i j a b) : tt s j i a b = tt s i j b a := add_comm _ _
macro "spin" : tactic => `(tactic| (simp only [Fintype.sum_prod_type, Fin.sum_univ_two, Finset.sum_range, ← sum_add_distrib, mul_sum]; (repeat (refine sum_congr rfl fun _ _ => ?_)); simp [ts, tq, th]; ring))
section
variable (s : ℕ)
local notation "Ψ" => vec NV (tt s)
local notation "MM" => 2*(7+NV)
lemma rN : dot MM Ψ Ψ = cN s := by rw [(vec_res NV (tt_s s)).n, cN]; congr 1; /-> ⊢ ∑ a, ∑ b, ∑ i, ∑ j, ts (tt s) i j a b * ts (tt s) i j a b / 4 = ∑ a ∈ range NV, ∑ b ∈ range NV, ∑ i ∈ range 7, ∑ j ∈ range 7, tq s i j a b i j a b / 2 -/ spin
lemma rV (a b : Fin NV) : g1 MM Ψ (7+a) (7+b) = cV s a b := by
  have := fun σ => (vec_res NV (tt_s s)).vv (a,σ) (b,σ)
  --> this : ∀ (σ : Fin 2), ((dot (2 * (7 + NV))) ((ann (so (7 + ↑(a, σ).1) (a, σ).2)) Ψ)) ((ann (so (7 + ↑(b, σ).1) (b, σ).2)) Ψ) = ∑ c, ∑ i, ∑ j, ts (tt s) i j (a, σ) c * ts (tt s) i j (b, σ) c / 2
  simp only at this; simp only [g1, this, cV]; /-> this : ∀ (σ : Fin 2), ((dot (2 * (7 + NV))) ((ann (so (7 + ↑a) σ)) Ψ)) ((ann (so (7 + ↑b) σ)) Ψ) = …  ⊢ ∑ x, ∑ c, ∑ i, ∑ j, ts (tt s) i j (a, x) c * ts (tt s) i j (b, x) c / 2 = ∑ c ∈ range NV, ∑ i ∈ range 7, ∑ j ∈ range 7, tq s i j (↑a) c i j (↑b) c -/ spin
lemma rH (a b : Fin 7) : ∑ σ, dot MM (cre (so a σ) Ψ) (cre (so b σ) Ψ) = cH s a b := by
  have := fun σ => (vec_res NV (tt_s s)).hh (a,σ) (b,σ)
  --> this : ∀ (σ : Fin 2), ((dot (2 * (7 + NV))) ((cre (so ↑(a, σ).1 (a, σ).2)) Ψ)) ((cre (so ↑(b, σ).1 (b, σ).2)) Ψ) = ∑ a_1, ∑ b_1, ∑ k, ts (tt s) (a, σ) k a_1 b_1 * ts (tt s) (b, σ) k a_1 b_1 / 2
  simp only at this; simp only [this, cH]; /-> this : ∀ (σ : Fin 2), ((dot (2 * (7 + NV))) ((cre (so (↑a) σ)) Ψ)) ((cre (so (↑b) σ)) Ψ) = …  ⊢ ∑ x, ∑ a_1, ∑ b_1, ∑ k, ts (tt s) (a, x) k a_1 b_1 * ts (tt s) (b, x) k a_1 b_1 / 2 = ∑ a_1 ∈ range NV, ∑ b_1 ∈ range NV, ∑ k ∈ range 7, tq s (↑a) k a_1 b_1 (↑b) k a_1 b_1 -/ spin
lemma rO (a b : Fin 7) : g1 MM Ψ a b = cO s a b := by
  have := fun σ => (vec_res NV (tt_s s)).oo (a,σ) (b,σ)
  --> this : ∀ (σ : Fin 2), ((dot (2 * (7 + NV))) ((ann (so ↑(a, σ).1 (a, σ).2)) Ψ)) ((ann (so ↑(b, σ).1 (b, σ).2)) Ψ) = (if (a, σ) = (b, σ) then ((dot (2 * (7 + NV))) Ψ) Ψ else 0) - ((dot (2 * (7 + NV))) ((cre (so ↑(b, σ).1 (b, σ).2)) Ψ)) ((cre (so ↑(a, σ).1 (a, σ).2)) Ψ)
  simp only at this; simp only [g1, this, cO, sum_sub_distrib, rH, rN]; /-> this : ∀ (σ : Fin 2), ((dot (2 * (7 + NV))) ((ann (so (↑a) σ)) Ψ)) ((ann (so (↑b) σ)) Ψ) = … - ((dot (2 * (7 + NV))) ((cre (so (↑b) σ)) Ψ)) ((cre (so (↑a) σ)) Ψ)  ⊢ (∑ x, if (a, x) = (b, x) then cN s else 0) - cH s ↑b ↑a = (if ↑a = ↑b then 2 * cN s else 0) - cH s ↑b ↑a -/ simp [Fin.val_inj]
lemma rOV (i : Fin 7) (a : Fin NV) : g1 MM Ψ i (7+a) = 0 := sum_eq_zero fun σ _ => (vec_res NV (tt_s s)).ov (i,σ) (a,σ)
lemma r4V (a b c d : Fin NV) : g2 MM Ψ (7+a) (7+b) (7+c) (7+d) = c4V s a b c d := by
  have := fun σ τ => (vec_res NV (tt_s s)).vvvv (a,σ) (b,τ) (c,σ) (d,τ)
  --> this : ∀ (σ τ : Fin 2), ((dot (2 * (7 + NV))) ((ann (so (7 + ↑(b, τ).1) (b, τ).2)) ((ann (so (7 + ↑(a, σ).1) (a, σ).2)) Ψ))) ((ann (so (7 + ↑(d, τ).1) (d, τ).2)) ((ann (so (7 + ↑(c, σ).1) (c, σ).2)) Ψ)) = ∑ i, ∑ j, ts (tt s) i j (a, σ) (b, τ) * ts (tt s) i j (c, σ) (d, τ) / 2
  have e : c4V s a b c d = ∑ i ∈ range 7, ∑ j ∈ range 7, tq s i j a b i j c d := by
    simp only [c4V, tq, sum_add_distrib, two_mul]; congr 1; rw [sum_comm]; scg i _; scg j _; /-> i : ℕ;  hj✝¹ : i < 7;  j : ℕ;  hj✝ : j < 7  ⊢ tt s j i ↑a ↑b * th s j i ↑c ↑d = tt s i j ↑b ↑a * th s i j ↑d ↑c -/ simp only [th, tt_s s i j]
  simp only at this; simp only [g2, this, e]; /-> this : ∀ (σ τ : Fin 2), ((dot (2 * (7 + NV))) ((ann (so (7 + ↑b) τ)) ((ann (so (7 + ↑a) σ)) Ψ))) ((ann (so (7 + ↑d) τ)) ((ann (so (7 + ↑c) σ)) Ψ)) = …  ⊢ ∑ x, ∑ x_1, ∑ i, ∑ j, ts (tt s) i j (a, x) (b, x_1) * ts (tt s) i j (c, x) (d, x_1) / 2 = ∑ i ∈ range 7, ∑ j ∈ range 7, tq s i j (↑a) (↑b) i j ↑c ↑d -/ spin
lemma r3V (i : Fin 7) (b c d : Fin NV) : g2 MM Ψ i (7+b) (7+c) (7+d) = 0 := sum_eq_zero fun σ _ => sum_eq_zero fun τ _ => (vec_res NV (tt_s s)).ovvv (i,σ) (b,τ) (c,σ) (d,τ)
lemma r3O (i j k : Fin 7) (d : Fin NV) : g2 MM Ψ i j k (7+d) = 0 := sum_eq_zero fun σ _ => sum_eq_zero fun τ _ => (vec_res NV (tt_s s)).ooov (i,σ) (j,τ) (k,σ) (d,τ)
lemma rT (i j : Fin 7) (a b : Fin NV) : g2 MM Ψ i j (7+a) (7+b) = -2 * th s i j a b := by
  have := fun σ τ => (vec_res NV (tt_s s)).oovv (i,σ) (j,τ) (a,σ) (b,τ)
  --> this : ∀ (σ τ : Fin 2), ((dot (2 * (7 + NV))) ((ann (so ↑(j, τ).1 (j, τ).2)) ((ann (so ↑(i, σ).1 (i, σ).2)) Ψ))) ((ann (so (7 + ↑(b, τ).1) (b, τ).2)) ((ann (so (7 + ↑(a, σ).1) (a, σ).2)) Ψ)) = -ts (tt s) (i, σ) (j, τ) (a, σ) (b, τ)
  simp only at this; simp only [g2, this]; /-> this : ∀ (σ τ : Fin 2), ((dot (2 * (7 + NV))) ((ann (so (↑j) τ)) ((ann (so (↑i) σ)) Ψ))) ((ann (so (7 + ↑b) τ)) ((ann (so (7 + ↑a) σ)) Ψ)) = …  ⊢ ∑ x, ∑ x_1, -ts (tt s) (i, x) (j, x_1) (a, x) (b, x_1) = -2 * th s ↑i ↑j ↑a ↑b -/ spin
lemma rJ (i j : Fin 7) (a b : Fin NV) : g2 MM Ψ i (7+a) j (7+b) = cJ s i a j b := by
  have := fun σ τ => (vec_res NV (tt_s s)).ovov (i,σ) (a,τ) (j,σ) (b,τ)
  --> this : ∀ (σ τ : Fin 2), ((dot (2 * (7 + NV))) ((ann (so (7 + ↑(a, τ).1) (a, τ).2)) ((ann (so ↑(i, σ).1 (i, σ).2)) Ψ))) ((ann (so (7 + ↑(b, τ).1) (b, τ).2)) ((ann (so ↑(j, σ).1 (j, σ).2)) Ψ)) = (if (i, σ) = (j, σ) then ((dot (2 * (7 + NV))) ((ann (so (7 + ↑(a, τ).1) (a, τ).2)) Ψ)) ((ann (so (7 + ↑(b, τ).1) (b, τ).2)) Ψ) else 0) - ∑ c, ∑ k, ts (tt s) (j, σ) k (a, τ) c * ts (tt s) (i, σ) k (b, τ) c
  simp only at this; simp only [g2, this, cJ, sum_sub_distrib, ← rV, g1]; refine congrArg₂ _ ?_ ?_
  --> this : ∀ (σ τ : Fin 2), ((dot (2 * (7 + NV))) ((ann (so (7 + ↑a) τ)) ((ann (so (↑i) σ)) Ψ))) ((ann (so (7 + ↑b) τ)) ((ann (so (↑j) σ)) Ψ)) = (if (i, σ) = (j, σ) then ((dot (2 * (7 + NV))) ((ann (so (7 + ↑a) τ)) Ψ)) ((ann (so (7 + ↑b) τ)) Ψ) else 0) - …
  --> ⊢ (∑ x, ∑ x_1, if (i, x) = (j, x) then ((dot (2 * (7 + NV))) ((ann (so (7 + ↑a) x_1)) Ψ)) ((ann (so (7 + ↑b) x_1)) Ψ) else 0) = if ↑i = ↑j then 2 * ∑ σ, ((dot (2 * (7 + NV))) ((ann (so (7 + ↑a) σ)) Ψ)) ((ann (so (7 + ↑b) σ)) Ψ) else 0
  · by_cases h : i = j <;> simp [h, Fin.val_inj] <;> ring
  --> this : ∀ (σ τ : Fin 2), ((dot (2 * (7 + NV))) ((ann (so (7 + ↑a) τ)) ((ann (so (↑i) σ)) Ψ))) ((ann (so (7 + ↑b) τ)) ((ann (so (↑j) σ)) Ψ)) = (if (i, σ) = (j, σ) then ((dot (2 * (7 + NV))) ((ann (so (7 + ↑a) τ)) Ψ)) ((ann (so (7 + ↑b) τ)) Ψ) else 0) - …
  --> ⊢ ∑ x, ∑ x_1, ∑ c, ∑ k, ts (tt s) (j, x) k (a, x_1) c * ts (tt s) (i, x) k (b, x_1) c = ∑ c ∈ range NV, ∑ k ∈ range 7, 2 * tq s (↑j) k (↑a) c (↑i) k (↑b) c
  · spin
lemma rK (i j : Fin 7) (a b : Fin NV) : g2 MM Ψ i (7+a) (7+b) j = cK s i a j b := by
  have := fun σ τ => (vec_res NV (tt_s s)).ovov (i,σ) (a,τ) (j,τ) (b,σ)
  --> this : ∀ (σ τ : Fin 2), ((dot (2 * (7 + NV))) ((ann (so (7 + ↑(a, τ).1) (a, τ).2)) ((ann (so ↑(i, σ).1 (i, σ).2)) Ψ))) ((ann (so (7 + ↑(b, σ).1) (b, σ).2)) ((ann (so ↑(j, τ).1 (j, τ).2)) Ψ)) = (if (i, σ) = (j, τ) then ((dot (2 * (7 + NV))) ((ann (so (7 + ↑(a, τ).1) (a, τ).2)) Ψ)) ((ann (so (7 + ↑(b, σ).1) (b, σ).2)) Ψ) else 0) - ∑ c, ∑ k, ts (tt s) (j, τ) k (a, τ) c * ts (tt s) (i, σ) k (b, σ) c
  simp only at this; simp only [g2, fun τ σ => ann_ann (so j τ) (so (7+b) σ) Ψ, map_neg, this, neg_sub, cK, sum_sub_distrib, ← rV, g1]; refine congrArg₂ _ ?_ ?_
  --> this : ∀ (σ τ : Fin 2), ((dot (2 * (7 + NV))) ((ann (so (7 + ↑a) τ)) ((ann (so (↑i) σ)) Ψ))) ((ann (so (7 + ↑b) σ)) ((ann (so (↑j) τ)) Ψ)) = (if (i, σ) = (j, τ) then ((dot (2 * (7 + NV))) ((ann (so (7 + ↑a) τ)) Ψ)) ((ann (so (7 + ↑b) σ)) Ψ) else 0) - …
  --> ⊢ ∑ x, ∑ x_1, ∑ c, ∑ k, ts (tt s) (j, x_1) k (a, x_1) c * ts (tt s) (i, x) k (b, x) c = ∑ c ∈ range NV, ∑ k ∈ range 7, 2 * th s (↑j) k (↑a) c * th s (↑i) k (↑b) c
  · spin
  --> this : ∀ (σ τ : Fin 2), ((dot (2 * (7 + NV))) ((ann (so (7 + ↑a) τ)) ((ann (so (↑i) σ)) Ψ))) ((ann (so (7 + ↑b) σ)) ((ann (so (↑j) τ)) Ψ)) = (if (i, σ) = (j, τ) then ((dot (2 * (7 + NV))) ((ann (so (7 + ↑a) τ)) Ψ)) ((ann (so (7 + ↑b) σ)) Ψ) else 0) - …
  --> ⊢ (∑ x, ∑ x_1, if (i, x) = (j, x_1) then ((dot (2 * (7 + NV))) ((ann (so (7 + ↑a) x_1)) Ψ)) ((ann (so (7 + ↑b) x)) Ψ) else 0) = if ↑i = ↑j then ∑ σ, ((dot (2 * (7 + NV))) ((ann (so (7 + ↑a) σ)) Ψ)) ((ann (so (7 + ↑b) σ)) Ψ) else 0
  · by_cases h : i = j <;> simp [h, Fin.val_inj]
lemma r4O (i j k l : Fin 7) : g2 MM Ψ i j k l = c4O s i j k l := by
  have := fun σ τ => (vec_res NV (tt_s s)).oooo (i,σ) (j,τ) (k,σ) (l,τ)
  simp only at this; simp only [g2, this, c4O, sum_sub_distrib, sum_add_distrib, ← rO, ← rH, g1]
  clear this
  refine congrArg₂ _ (congrArg₂ _ (congrArg₂ _ (congrArg₂ _ ?_ ?_) ?_) ?_) (by spin)
  --> ⊢ (∑ x, ∑ x_1, if (j, x_1) = (l, x_1) then ((dot (2 * (7 + NV))) ((ann (so (↑i) x)) Ψ)) ((ann (so (↑k) x)) Ψ) else 0) = if ↑j = ↑l then 2 * ∑ σ, ((dot (2 * (7 + NV))) ((ann (so (↑i) σ)) Ψ)) ((ann (so (↑k) σ)) Ψ) else 0
  all_goals (simp only [Fin.val_inj]; split_ifs with h <;> simp [h] <;> ring)
lemma ovc {p} (h : p < 7+NV) : (∃ i : Fin 7, p = i) ∨ ∃ a : Fin NV, p = 7+a := by
  by_cases q : p < 7
  --> q : p < 7
  · exact .inl ⟨⟨p,q⟩, rfl⟩
  --> q : ¬p < 7
  · exact .inr ⟨⟨p-7, by omega⟩, by simp only; /-> ⊢ p = 7 + (p - 7) -/ omega⟩
lemma rg1 {p q} (a : p < 7+NV) (b : q < 7+NV) : g1 MM Ψ p q = cg1 s p q := by
  rcases ovc a with ⟨p, rfl⟩ | ⟨p, rfl⟩ <;> rcases ovc b with ⟨q, rfl⟩ | ⟨q, rfl⟩ <;> simp [cg1, rO, rV, rOV]
  --> p : Fin NV;  a : 7 + ↑p < 7 + NV;  q : Fin 7;  b : ↑q < 7 + NV  ⊢ g1 (2 * (7 + NV)) Ψ (7 + ↑p) ↑q = 0
  rw [g1c, rOV]
lemma rg2 {p q r u} (a : p < 7+NV) (b : q < 7+NV) (c : r < 7+NV) (d : u < 7+NV) : g2 MM Ψ p q r u = cg2 s p q r u := by
  have n (a : ℕ) : ¬ 7+a < 7 := by omega
  rcases ovc a with ⟨p, rfl⟩ | ⟨p, rfl⟩ <;> rcases ovc b with ⟨q, rfl⟩ | ⟨q, rfl⟩ <;> rcases ovc c with ⟨r, rfl⟩ | ⟨r, rfl⟩ <;> rcases ovc d with ⟨u, rfl⟩ | ⟨u, rfl⟩ <;>
    simp only [cg2, n, Fin.is_lt, if_true, if_false, Nat.add_sub_cancel_left, r4O, r4V, r3V, r3O, rT, rJ, rK]
  --> p : Fin 7;  a : ↑p < 7 + NV;  q : Fin 7;  b : ↑q < 7 + NV;  r : Fin NV;  c : 7 + ↑r < 7 + NV
  --> u : Fin 7;  d : ↑u < 7 + NV  ⊢ g2 (2 * (7 + NV)) Ψ (↑p) (↑q) (7 + ↑r) ↑u = 0
  all_goals first | (rw [g2s]; simp only [r3V, r3O, rJ, rK]; done) | (rw [g2c]; simp only [r3V, r3O, rT]; done) | (rw [g2c, g2s]; simp only [r3V, r3O])
end
def model (s : ℕ) : Particles 14 := ⟨fun _ => 1, fun x => 0 + ∑ i, vpot s 3 (x i) + ∑ i, ∑ j ∈ Iio i, ker s (x i-x j), Pauli 7⟩
lemma ker_w (s) {n} (i j : Fin n) : Slow fun x : Config n => ker s (x i-x j) := by
  simp only [ker_eq, krad]; /-> ⊢ Slow fun x => ∑ k ∈ range (kn s), kc s k * rexp (-|ka s k| * ‖x i - x j‖ ^ 2) -/ exact Slow.sum _ fun j _ => (Slow.const _).mul (slow_exp (abs_nonneg _) (by fun_prop))
lemma model_w (s) : Weight (model s).potential := by
  have := (vpot_s s 3).weight
  --> this : Weight (vpot s 3)
  exact Weight.add (by fun_prop) (Weight.sum _ fun i _ => Weight.sum _ fun j _ => (ker_w s i j).weight)
lemma model_le (U : Up.Facts) {s} (hs : s < 2) {ψ} (hψ : Test ψ) : (molecule 14 7 (nuc (s+2))).energy ψ ≤ ukap s * (model (s+2)).energy ψ + ucon s * ∫ x, ψ x^2 := by
  obtain ⟨y, -, a, b⟩ := U.1 s hs
  --> y : 0 < uy s
  --> a : ∀ i < 9000, uB s ≤ upE s (pmesh i) (pmesh (i + 1)) 0 + ∑ k ∈ range 4, min 0 (upE s (pmesh i) (pmesh (i + 1)) (k + 1))
  --> b : ∀ c < 3, 0 ≤ nuZ (s + 2) c ∧ ∀ i < 9000, -1e-8 ≤ upN s c (pmesh i) (pmesh (i + 1)) 0 + ∑ k ∈ range 4, min 0 (upN s c (pmesh i) (pmesh (i + 1)) (k + 1))
  have mw := model_w (s+2)
  --> mw : Weight (model (s + 2)).potential
  rw [energy_eq (Weight.molecule ..) hψ.trial, energy_eq mw hψ.trial]
  --> ⊢ ∑ i, (∫ (x : Config 14), gradSqOf i ψ x) / (2 * (molecule 14 7 (nuc (s + 2))).mass i) + ∫ (x : Fin 14 → Space), (molecule 14 7 (nuc (s + 2))).potential x * ψ x ^ 2 ≤ ukap s * (∑ i, (∫ (x : Config 14), gradSqOf i ψ x) / (2 * (model (s + 2)).mass i) + ∫ (x : Fin 14 → Space), (model (s + 2)).potential x * ψ x ^ 2) + …
  have H : ∫ x, (molecule 14 7 (nuc (s+2))).potential x * ψ x^2 ≤ ∫ x, (ukap s * ((model (s+2)).potential x * ψ x^2) + ucon s * ψ x^2 + uy s * ∑ i, ∑ j ∈ Iio i, 1/‖x i-x j‖^2 * ψ x^2) := by
    refine integral_mono_ae (by fun_prop) (by fun_prop) ?_
    --> ⊢ (fun x => …) ≤ᵐ[volume] fun x => …
    filter_upwards [ae_distinct, ae_all_iff.2 fun i : Fin 14 => ae_particle (ae_all_iff.2 fun c : ℕ => volume.ae_ne (ax (nuz (s+2) c))) i] with x h1 h2
    --> x : Fin 14 → Space;  h1 : ∀ (i j : Fin 14), i ≠ j → x i ≠ x j
    --> h2 : ∀ (i : Fin 14) (i_1 : ℕ), x i ≠ ax (nuz (s + 2) i_1)
    --> ⊢ (molecule 14 7 (nuc (s + 2))).potential x * ψ x ^ 2 ≤ ukap s * ((model (s + 2)).potential x * ψ x ^ 2) + ucon s * ψ x ^ 2 + uy s * ∑ i, ∑ j < i, 1 / ‖x i - x j‖ ^ 2 * ψ x ^ 2
    simp only [← sum_mul, ← mul_assoc, ← add_mul]; refine mul_le_mul_of_nonneg_right ?_ (sq_nonneg _)
    --> ⊢ … ≤ ukap s * (model (s + 2)).potential x + ucon s + uy s * ∑ i, ∑ i_1 < i, 1 / ‖x i - x i_1‖ ^ 2
    have p := sum_le_sum fun i (_ : i ∈ univ) => sum_le_sum fun j (hj : j ∈ Iio i) => pm_le ((minorant_poles (uy s) (-1) (.inl y)).add (.sum (J := kn (s+2)) fun j _ => minorant_gaussian (ukap s*kc (s+2) j) (abs_nonneg (ka (s+2) j)))) a (norm_pos_iff.2 (sub_ne_zero.2 (h1 i j (mem_Iio.1 hj).ne')))
    --> p : ∑ i, ∑ i < i, uB s ≤ ∑ i, ∑ i_1 < i, (uy s / ‖x i - x i_1‖ ^ 2 + -1 / ‖x i - x i_1‖ + ∑ j ∈ range (kn (s + 2)), ukap s * kc (s + 2) j * rexp (-|ka (s + 2) j| * ‖x i - x i_1‖ ^ 2))
    have q := sum_le_sum fun i (_ : i ∈ univ) => sum_le_sum fun c (hc : c ∈ range 3) => pm_le ((minorant_poles 0 (nuZ (s+2) c) (.inr ⟨rfl, (b c (mem_range.1 hc)).1⟩)).add (.sum (J := vn (s+2) c) fun j _ => minorant_gaussian (ukap s*vth (s+2) c*vc (s+2) c j) (abs_nonneg (va (s+2) c j)))) (b c (mem_range.1 hc)).2 (norm_pos_iff.2 (sub_ne_zero.2 (h2 i c)))
    --> q : ∑ i, ∑ i ∈ range 3, -1e-8 ≤ ∑ i, ∑ i_1 ∈ range 3, (0 / ‖x i - ax (nuz (s + 2) i_1)‖ ^ 2 + nuZ (s + 2) i_1 / ‖x i - ax (nuz (s + 2) i_1)‖ + ∑ j ∈ range (vn (s + 2) i_1), ukap s * vth (s + 2) i_1 * vc (s + 2) i_1 j * rexp (-|va (s + 2) i_1 j| * ‖x i - ax (nuz (s + 2) i_1)‖ ^ 2))
    rw [show ∑ i : Fin 14, ∑ j ∈ Iio i, uB s = 91 * uB s by simp [Fin.sum_univ_succ]; ring] at p
    --> p : 91 * uB s ≤ …
    simp only [mol_pot, model, vpot_3, vrad, ker_eq, krad, ucon]
    --> ⊢ ∑ i, ∑ j < i, 1 / ‖x i - x j‖ - ∑ i, ∑ c ∈ range 3, nuZ (s + 2) c / ‖x i - ax (nuz (s + 2) c)‖ + nurep (s + 2) ≤ ukap s * (0 + ∑ i, ∑ c ∈ range 3, vth (s + 2) c * ∑ j ∈ range (vn (s + 2) c), vc (s + 2) c j * rexp (-|va (s + 2) c j| * ‖x i - ax (nuz (s + 2) c)‖ ^ 2) + ∑ x_1, ∑ j < x_1, ∑ k ∈ range (kn (s + 2)), kc (s + 2) k * rexp (-|ka (s + 2) k| * ‖x x_1 - x j‖ ^ 2)) + (nurep (s + 2) - 91 * uB s + 42e-8) + …
    simp only [div_eq_mul_inv, zero_mul, zero_add, sum_add_distrib, mul_assoc, ← mul_sum, sum_const, card_univ, Fintype.card_fin, card_range, nsmul_eq_mul, Nat.cast_ofNat] at p q ⊢
    --> p : 91 * uB s ≤ uy s * ∑ i, ∑ i_1 < i, (‖x i - x i_1‖ ^ 2)⁻¹ + -1 * ∑ i, ∑ i_1 < i, ‖x i - x i_1‖⁻¹ + ukap s * ∑ i, ∑ i_1 < i, ∑ i_2 ∈ range (kn (s + 2)), kc (s + 2) i_2 * rexp (-|ka (s + 2) i_2| * ‖x i - x i_1‖ ^ 2)
    --> q : 3 * (14 * -1e-8) ≤ ∑ x_1, ∑ x_2 ∈ range 3, nuZ (s + 2) x_2 * ‖x x_1 - ax (nuz (s + 2) x_2)‖⁻¹ + ukap s * ∑ i, ∑ i_1 ∈ range 3, vth (s + 2) i_1 * ∑ i_2 ∈ range (vn (s + 2) i_1), vc (s + 2) i_1 i_2 * rexp (-|va (s + 2) i_1 i_2| * ‖x i - ax (nuz (s + 2) i_1)‖ ^ 2)
    --> ⊢ 1 * ∑ i, ∑ i_1 < i, ‖x i - x i_1‖⁻¹ - ∑ x_1, ∑ x_2 ∈ range 3, nuZ (s + 2) x_2 * ‖x x_1 - ax (nuz (s + 2) x_2)‖⁻¹ + nurep (s + 2) ≤ ukap s * (… + …) + (nurep (s + 2) - 91 * uB s + 42e-8) + uy s * (1 * ∑ i, ∑ i_1 < i, (‖x i - x i_1‖ ^ 2)⁻¹)
    linarith
  have K : ∑ i : Fin 14, ∑ j ∈ Iio i, ∫ x, 1/‖x i-x j‖^2 * ψ x^2 ≤ 56 * ∑ i, ∫ x, gradSqOf i ψ x := by
    rw [mul_sum]; refine sum_le_sum fun i _ => (sum_le_sum fun j hj => hardy_pair hψ (mem_Iio.1 hj).ne').trans ?_
    --> i : Fin 14;  x✝ : i ∈ univ
    --> ⊢ ∑ i_1 < i, 4 * ∫ (x : Config 14), gradSqOf i ψ x ≤ 56 * ∫ (x : Config 14), gradSqOf i ψ x
    have : 0 ≤ ∫ x, gradSqOf i ψ x := integral_nonneg fun x => by unfold gradSqOf; /-> x : Config 14  ⊢ 0 x ≤ ∑ k, pd (unitOf i k) ψ x ^ 2 -/ positivity
    have k : (i.val : ℝ) < 14 := by exact_mod_cast i.2
    simp only [sum_const, Fin.card_Iio, nsmul_eq_mul]; /-> ⊢ ↑↑i * (4 * ∫ (x : Config 14), gradSqOf i ψ x) ≤ 56 * ∫ (x : Config 14), gradSqOf i ψ x -/ nlinarith
  revert H; isplit; intro H
  --> H : … ≤ ((ukap s * ∫ (a : Fin 14 → Space), (model (s + 2)).potential a * ψ a ^ 2) + ucon s * ∫ (a : Fin 14 → Space), ψ a ^ 2) + uy s * ∑ x, ∑ i < x, ∫ (a : Fin 14 → Space), 1 / ‖a x - a i‖ ^ 2 * ψ a ^ 2
  --> ⊢ … ≤ ukap s * (… + ∫ (a : Fin 14 → Space), (model (s + 2)).potential a * ψ a ^ 2) + ucon s * ∫ (a : Fin 14 → Space), ψ a ^ 2
  simp only [show ∀ i, (molecule 14 7 (nuc (s+2))).mass i = 1 from fun _ => rfl, show ∀ i, (model (s+2)).mass i = 1 from fun _ => rfl, ← sum_div]
  --> ⊢ (∑ i, ∫ (x : Config 14), gradSqOf i ψ x) / (2 * 1) + … ≤ ukap s * ((∑ i, ∫ (x : Config 14), gradSqOf i ψ x) / (2 * 1) + …) + …
  unfold ukap at H ⊢; /-> H : … ≤ (((1 + 112 * uy s) * …) + …) + …  ⊢ … ≤ (1 + 112 * uy s) * … + … -/ linarith [mul_le_mul_of_nonneg_left K y.le]
theorem upper (A : Ang.Facts) (B : Bas.Facts) (U : Up.Facts) {s} (hs : s < 2) : (molecule 14 7 (nuc (s+2))).groundEnergy ≤ eup s := by
  obtain ⟨y, n, -⟩ := U.1 s hs
  --> y : 0 < uy s;  n : nn (s + 2) = 7 + NV
  have s4 : s+2 < 4 := by omega
  have k : 0 < ukap s := by unfold ukap; /-> ⊢ 0 < 1 + 112 * uy s -/ positivity
  have G := (regular_molecule 14 7 (nuc (s+2))).le_groundEnergy_iff.1 le_rfl
  --> G : AtLeast (molecule 14 7 (nuc (s + 2))) (molecule 14 7 (nuc (s + 2))).groundEnergy
  generalize (molecule 14 7 (nuc (s+2))).groundEnergy = E at *
  --> E : ℝ;  G : AtLeast (molecule 14 7 (nuc (s + 2))) E  ⊢ E ≤ eup s
  have L : AtLeast (model (s+2)) ((E-ucon s)/ukap s) := fun ψ h p => by
    --> ψ : (Fin 14 → Space) → ℝ;  h : Test ψ;  p : (model (s + 2)).Allowed ψ
    --> ⊢ (E - ucon s) / ukap s * ∫ (x : Fin 14 → Space), ψ x ^ 2 ≤ (model (s + 2)).energy ψ
    rw [div_mul_eq_mul_div, div_le_iff₀ k]; /-> ⊢ (E - ucon s) * ∫ (x : Fin 14 → Space), ψ x ^ 2 ≤ (model (s + 2)).energy ψ * ukap s -/ linarith [G ψ h p, model_le U hs h]
  have hb : CI.SpinOrbitals (2*(7+NV)) (· % 2) fun p => ph (s+2) (p/2) := CI.SpinOrbitals.interleave (φ := fun _ => ph (s+2)) fun _ _ => ⟨fun _ _ => ph_t .., n ▸ ph_on A B s4⟩
  have m := vec_mem NV (tt s)
  --> m : vec NV (tt s) ∈ sector (2 * (7 + NV)) (fun x => x % 2) 7 7
  have H := L.admits (model_w _) ((smoothable_pauli 7).admits (trial_wave (N := 14) (up := 7) (v := vec NV (tt s)) hb) pauli_wave)
  --> H : (E - ucon s) / ukap s * ∫ (x : Config 14), wave 14 7 (2 * (7 + NV)) (fun x => x % 2) (fun p => ph (s + 2) (p / 2)) (vec NV (tt s)) x ^ 2 ≤ (model (s + 2)).energy (wave 14 7 (2 * (7 + NV)) (fun x => x % 2) (fun p => ph (s + 2) (p / 2)) (vec NV (tt s)))
  have T : TwoBody (model (s+2)).potential 0 (vpot (s+2) 3) fun x y => ker (s+2) (x-y) := ⟨fun _ => rfl, fun x y => by rw [ker_eq, ker_eq, norm_sub_rev], (vpot_s ..).weight, fun n i j => (ker_w _ i j).weight⟩
  simp only [sq] at H
  --> H : (E - ucon s) / ukap s * ∫ (x : Config 14), … * wave 14 7 (2 * (7 + NV)) (fun x => x % 2) (fun p => ph (s + 2) (p / 2)) (vec NV (tt s)) x ≤ …
  rw [overlap_wave hb rfl m m, ← form_self, element_wave (elements_form (fun _ => rfl) T) hb rfl m m, rN] at H
  --> H : (E - ucon s) / ukap s * cN s ≤ element (2 * (7 + NV)) (fun x => x % 2) 0 (fun p q => form₁ (vpot (s + 2) 3) (ph (s + 2) (p / 2)) (ph (s + 2) (q / 2))) (fun p q r s_1 => ∫ (y : Space) (z : Space), (ph (s + 2) (p / 2) * ph (s + 2) (q / 2)) y * (ph (s + 2) (r / 2) * ph (s + 2) (s_1 / 2)) z * ker (s + 2) (y - z)) (vec NV (tt s)) (vec NV (tt s))
  have H' : (E-ucon s)/ukap s * cN s ≤ cE s := by
    refine H.trans_eq ((elem (7+NV) 0 (fun p q => form₁ (vpot (s+2) 3) (ph (s+2) p) (ph (s+2) q)) (fun p q r u => ∫ y, ∫ z, (ph (s+2) p y * ph (s+2) q y) * (ph (s+2) r z * ph (s+2) u z) * ker (s+2) (y-z)) _).trans ?_)
    rw [zero_mul, zero_add, cE]; refine congrArg₂ _ ?_ (congrArg (· / 2) ?_)
    --> ⊢ ∑ p ∈ range (7 + NV), ∑ q ∈ range (7 + NV), form₁ (vpot (s + 2) 3) (ph (s + 2) p) (ph (s + 2) q) * g1 (2 * (7 + NV)) (vec NV (tt s)) p q = ∑ p ∈ range (7 + NV), ∑ q ∈ range (7 + NV), hmo (s + 2) p q * cg1 s p q
    · scg p hp; scg q hq; rw [rg1 s hp hq]; congr 1
      --> p : ℕ;  hp : p < 7 + NV;  q : ℕ;  hq : q < 7 + NV
      --> ⊢ form₁ (vpot (s + 2) 3) (ph (s + 2) p) (ph (s + 2) q) = hmo (s + 2) p q
      have t {p} (h : p < 7+NV) : ot (s+2) p < 9 := by have := (B.2.1 _ s4 p (by omega)).1; /-> this : ot (s + 2) p < 7 -/ omega
      refine (form_cmb _ _ (t hp) _ _ (ph_t ..)).trans ((ip_cc (af_r _ _ _) (bf_r _ _) (fun i hi j hj => ipH A (t hp) (t hq) _ _ i (hi.trans_le (B.1 _ s4 _ (mt5 (t hp))).2.1) j (hj.trans_le (B.1 _ s4 _ (mt5 (t hq))).2.1)) _ _).trans ?_)
      --> ⊢ dl (ot (s + 2) p) (ot (s + 2) q) * ∑ j ∈ range (npr (s + 2) (Numerics.mt (ot (s + 2) q))), gsU (s + 2) (Numerics.mt (ot (s + 2) q)) (oa (s + 2) q) j * ∑ i ∈ range (npr (s + 2) (Numerics.mt (ot (s + 2) p))), gsU (s + 2) (Numerics.mt (ot (s + 2) p)) (oa (s + 2) p) i * mH (s + 2) 3 (Numerics.mt (ot (s + 2) p)) i j = hmo (s + 2) p q
      simp only [hmo, dl, ite_mul, one_mul, zero_mul]
    · scg p hp; scg q hq; scg r hr; scg u hu
      --> p : ℕ;  hp : p < 7 + NV;  q : ℕ;  hq : q < 7 + NV;  r : ℕ;  hr : r < 7 + NV;  u : ℕ;  hu : u < 7 + NV
      --> ⊢ (∫ (y : Space) (z : Space), ph (s + 2) p y * ph (s + 2) q y * (ph (s + 2) r z * ph (s + 2) u z) * ker (s + 2) (y - z)) * g2 (2 * (7 + NV)) (vec NV (tt s)) p r q u = if angn (ot (s + 2) p) (ot (s + 2) q) (ot (s + 2) r) (ot (s + 2) u) = 0 then 0 else eri (s + 2) p q r u * cg2 s p r q u
      rw [rg2 s hp hr hq hu, ← II_eq (ker_s _) (by fun_prop) (by fun_prop), eri_eq A B s4 (by omega) (by omega) (by omega) (by omega)]
      --> ⊢ eri (s + 2) p q r u * cg2 s p r q u = …
      split_ifs with h
      --> h : angn (ot (s + 2) p) (ot (s + 2) q) (ot (s + 2) r) (ot (s + 2) u) = 0
      --> ⊢ eri (s + 2) p q r u * cg2 s p r q u = 0
      · simp [eri, h]
      --> h : ¬angn (ot (s + 2) p) (ot (s + 2) q) (ot (s + 2) r) (ot (s + 2) u) = 0
      --> ⊢ eri (s + 2) p q r u * cg2 s p r q u = eri (s + 2) p q r u * cg2 s p r q u
      · rfl
  rw [← le_div_iff₀ (U.2.1 s hs), div_le_iff₀ k] at H'
  --> H' : E - ucon s ≤ cE s / cN s * ukap s
  unfold eup; /-> ⊢ E ≤ ukap s * cE s / cN s + ucon s -/ linear_combination H'
end W
end
end

-- Module Main
def Main.Facts : Prop :=
  (((-(1.045 : ℝ)) ≤ (((Numerics.«elow» (0 : ℕ)) - (Numerics.«eup» (1 : ℕ))))) ∧ ((((Numerics.«eup» (0 : ℕ)) - (Numerics.«elow» (1 : ℕ)))) < (0.957 : ℝ))) ∧
  True
theorem Facts.Ang (h : _root_.Facts) : Ang.Facts :=
  ⟨h.1, h.2.1, trivial⟩
theorem Facts.Bas (h : _root_.Facts) : Bas.Facts :=
  ⟨h.2.2.1, h.2.2.2.1, h.2.2.2.2.1, trivial⟩
theorem Facts.One (h : _root_.Facts) : One.Facts :=
  ⟨h.2.2.2.2.2.1, h.2.2.2.2.2.2.1, h.2.2.2.2.2.2.2.1, h.2.2.2.2.2.2.2.2.1, trivial⟩
theorem Facts.Low (h : _root_.Facts) : Low.Facts := …  -- left out, as it's much like another proof
theorem Facts.Up (h : _root_.Facts) : Up.Facts :=
  ⟨h.2.2.2.2.2.2.2.2.2.2.2.2.2.2.2.2.2.1, h.2.2.2.2.2.2.2.2.2.2.2.2.2.2.2.2.2.2.1, trivial⟩
theorem Facts.Main (h : _root_.Facts) : Main.Facts :=
  ⟨h.2.2.2.2.2.2.2.2.2.2.2.2.2.2.2.2.2.2.2.1, trivial⟩
section
theorem main : Facts → Claim (-1.045) ∧ ¬Claim (0.957) := fun h => by
  --> ⊢ Claim (-1.045) ∧ ¬Claim 0.957
  have a := W.lower h.Ang h.Bas h.One h.Low (s := 0) (by omega)
  --> a : Numerics.elow 0 ≤ (molecule 14 7 (W.nuc 0)).groundEnergy
  have b := W.lower h.Ang h.Bas h.One h.Low (s := 1) (by omega)
  --> b : Numerics.elow 1 ≤ (molecule 14 7 (W.nuc 1)).groundEnergy
  have c := W.upper h.Ang h.Bas h.Up (s := 0) (by omega)
  --> c : (molecule 14 7 (W.nuc (0 + 2))).groundEnergy ≤ Numerics.eup 0
  have d := W.upper h.Ang h.Bas h.Up (s := 1) (by omega)
  --> d : (molecule 14 7 (W.nuc (1 + 2))).groundEnergy ≤ Numerics.eup 1
  rw [show W.nuc 0 = geometryA by simp [W.nuc, geometryA, geometryB, W.ax, Numerics.nuZ, Numerics.nuz]] at a
  --> a : Numerics.elow 0 ≤ (molecule 14 7 geometryA).groundEnergy
  rw [show W.nuc 1 = geometryB by simp [W.nuc, geometryA, geometryB, W.ax, Numerics.nuZ, Numerics.nuz]] at b
  --> b : Numerics.elow 1 ≤ (molecule 14 7 geometryB).groundEnergy
  rw [show W.nuc (0+2) = geometryA by simp [W.nuc, geometryA, geometryB, W.ax, Numerics.nuZ, Numerics.nuz]] at c
  --> c : (molecule 14 7 geometryA).groundEnergy ≤ Numerics.eup 0
  rw [show W.nuc (1+2) = geometryB by simp [W.nuc, geometryA, geometryB, W.ax, Numerics.nuZ, Numerics.nuz]] at d
  --> d : (molecule 14 7 geometryB).groundEnergy ≤ Numerics.eup 1
  obtain ⟨p, q⟩ := h.Main.1
  --> p : -1.045 ≤ Numerics.elow 0 - Numerics.eup 1;  q : Numerics.eup 0 - Numerics.elow 1 < 0.957
  unfold Claim quantity
  --> ⊢ -1.045 ≤ (molecule 14 7 geometryA).groundEnergy - (molecule 14 7 geometryB).groundEnergy ∧ ¬0.957 ≤ (molecule 14 7 geometryA).groundEnergy - (molecule 14 7 geometryB).groundEnergy
  exact ⟨by linarith, by rw [not_le]; /-> ⊢ (molecule 14 7 geometryA).groundEnergy - (molecule 14 7 geometryB).groundEnergy < 0.957 -/ linarith⟩
end
```
